# Strictly correlated electrons on a grid: bounds proved in Lean

## Problem

I want rigorous lower and upper bounds on the strictly-correlated-electron energy of 19 electrons with a molecule-like density, in hartree: the least mean Coulomb repulsion of any probability distribution of their positions that has that density. The density is constant on each of 225 cubic cells of side 1.011 bohr, and two electrons repel by 1/r averaged over their cells. The cells' charges and these averages are rounded to multiples of 2⁻⁴⁰.

## Result

The exact value is 53.58123399640605467227085488772087272063684634152463910370699579829453566744613… The proved lower and upper bounds agree to 999 decimal places. The bounds differ by 1.9e-1002 of the upper one.

## The claim in Lean 4

```lean
import Mathlib

/-- Each cell's place on the grid, and its mean number of electrons in units of 2⁻⁴⁰. -/
def cells : List ((ℕ × ℕ × ℕ) × ℕ) :=
  [((0, 0, 3), 32974556364), ((0, 0, 4), 38077447788), ((0, 0, 5), 31512439984),
    ((0, 1, 2), 32731986573), … (883 more numbers) …, 27863243352)]

/-- 1/r averaged over two cells, in units of 2⁻⁴⁰, by how many steps apart they are along each axis. -/
def table : List (List (List ℕ)) :=
  [[[2047106468463, 1066760301565, 542838838455, 362388027719, 271856437864, 217499618981, 181254033024],
      [1066760301565, 770522878544, 486243405996, 343857915823, 263750104761, 213278351561, 178788587573],
      [542838838455, 486243405996, … (277 more numbers) …, 110424050817]]]

abbrev Cell := Fin 225

noncomputable def mass (a : Cell) : ℝ :=
  ((cells.getD a default).2 : ℕ) / 2 ^ 40

noncomputable def repulsion (a b : Cell) : ℝ :=
  let p := (cells.getD a default).1
  let q := (cells.getD b default).1
  (((table.getD (p.1.dist q.1) []).getD (p.2.1.dist q.2.1) []).getD (p.2.2.dist q.2.2) 0 : ℕ) / 2 ^ 40

/-- The repulsion of electrons of which `n a` are in the cell `a`. -/
noncomputable def energy (n : Cell → ℕ) : ℝ :=
  ((∑ a, ∑ b, repulsion a b * n a * n b) - ∑ a, repulsion a a * n a) / 2

/-- Every random arrangement of 19 electrons with the given mean density has a mean repulsion of at least `bound`. -/
def Claim (bound : ℝ) : Prop :=
  ∀ (S : Finset (Cell → ℕ)) (p : (Cell → ℕ) → ℝ), (∀ n ∈ S, 0 ≤ p n ∧ ∑ a, n a = 19) →
    ∑ n ∈ S, p n = 1 → (∀ a, ∑ n ∈ S, p n * n a = mass a) → bound ≤ ∑ n ∈ S, p n * energy n
```

## Numerical facts

These assertions were checked in ball arithmetic. The proof assumes them, as the proposition `Facts` about exact real numbers, with their definitions in the namespace `Numerics`. A body of `...` stands for an array in the certificate.

```python
# Left out here: 94 repetitive lines, which define sealed, nth, cell_place, cell_mass, flat_table_from_0, flat_table_from_256, flat_table, coordinate, steps_apart, table_entry, cell_repulsion, density and more.

# ==== 3. The routes ===============================================================================

# Route r has the levels j from first_level(r) to last_level. Level j decides how many electrons are
# in the cells whose slot, divided by 8, is j. A state belongs to the route that gives it the
# least score.
route_count = sealed(2)
last_level = sealed(29)
def first_level(r: Nat) -> Nat: ...
def slot(r: Nat, a: Nat) -> Nat: ...
def stored_score(r: Nat, a: Nat, b: Nat) -> Nat: ...

def score(r: Nat, a: Nat, b: Nat) -> Nat:
    return stored_score(r, min(a, b), max(a, b))

def rival_score(s: Nat, a: Nat, b: Nat) -> Nat:
    return score(s % route_count, a, b)


# ==== 4. The terms that can't be negative =========================================================

# Each level takes terms that can't be negative out of the excess energy, in units of 2^-40. Some
# are multiples of the lead that its route has over a rival.
def rival_count(r: Nat, j: Nat) -> Nat: ...
def rival(r: Nat, j: Nat, i: Nat) -> Nat: ...
def rival_weight(r: Nat, j: Nat, i: Nat) -> Nat: ...

# The others are weight * (q - target) * (q - target - 1), for many whole-numbered charges q. These
# come in groups, most of which touch few cells, and three share a word. The code 2 m stands for m,
# and 2 m + 1 for -m. The weights have a unit that is `precision` times as fine.
precision = sealed(4)
def first_triple(g: Nat) -> Nat: ...
def triple_count(g: Nat) -> Nat: ...
def weight_unit(g: Nat) -> Nat: ...
def stored_weight(c: Nat, i: Nat) -> Nat: ...
def charge_target(c: Nat, i: Nat) -> Nat: ...
def touches(g: Nat, a: Nat) -> Nat: ...
def group_code(g: Nat) -> Nat: ...
large_count = sealed(210496)
def small_codes(p: Nat) -> Nat: ...
def code_byte(place: Nat, p: Nat, i: Nat) -> Nat: ...

def third(i: Nat, three: Nat) -> Nat:
    return three // (1 if i == 0 else 2097152 if i == 1 else 4398046511104) % 2097152

@table(13439)
def weights(c: Nat) -> Nat:
    return sum(2097152 ** i * stored_weight(c, i) for i in range(3))

@table(810216)
def codes(p: Nat) -> Nat:
    def spread(x: Nat) -> Nat:
        return x % 6 + 2097152 * (x // 6 % 6 + 2097152 * (x // 36))
    return (sum(2097152 ** i * 256 ** place * code_byte(place, p, i) for i in range(3)
                for place in range(3)) if p < large_count
            else spread(small_codes(p - large_count)))

@table(2043 * M)
def codes_before(i: Nat) -> Nat:
    return (group_code(i // M) if i % M == 0 or i == 0
            else codes_before(i - 1) + touches(i // M, i % M - 1) * triple_count(i // M))

# An electron in cell a adds codes(first_code(a, g) + c) to triple c of group g, or nothing if this
# is 0.
@table(M, 2043)
def first_code(a: Nat, g: Nat) -> Nat:
    return touches(g, a) * codes_before(g * M + a)

def charge_code(p: Nat, c: Nat, i: Nat) -> Nat:
    return 0 if p == 0 else third(i, codes(p + c))

# The value of a group for one electron, whose codes start at p.
def lone_term(target: Nat, x: Nat) -> Nat:
    m = x // 2
    return (m + target) * (m + target + 1) - (1 - x % 2) * 2 * m * (2 * target + 1)

def lone_value(g: Nat, p: Nat) -> Nat:
    first = first_triple(g)
    return weight_unit(g) * sum(
        third(i, weights(first + c)) * lone_term(charge_target(first + c, i), charge_code(p, c, i))
        for c in range(triple_count(g)) for i in range(3))

@table(2043)
def empty_value(g: Nat) -> Nat:
    return lone_value(g, 0)

# The overlap of two cells is the sum of weight * q * q'. Signed numbers are raised by a bias, to be
# whole.
def setting(i: Nat) -> Nat: ...
gauge_bias = setting(0)
bias = precision * gauge_bias

def products(raised: Nat, w: Nat, x: Nat, y: Nat) -> Nat:
    size0 = third(0, w) * (third(0, x) // 2) * (third(0, y) // 2)
    size1 = third(1, w) * (third(1, x) // 2) * (third(1, y) // 2)
    size2 = third(2, w) * (third(2, x) // 2) * (third(2, y) // 2)
    return raised + (size0 + size1 + size2) - 2 * (
        (third(0, x) + third(0, y)) % 2 * size0
        + (third(1, x) + third(1, y)) % 2 * size1
        + (third(2, x) + third(2, y)) % 2 * size2)

def group_overlap(g: Nat, p: Nat, q: Nat) -> Nat:
    first = first_triple(g)
    raised = bias // weight_unit(g)
    return bias + weight_unit(g) * sum(
        products(raised, weights(first + c), codes(p + c), codes(q + c))
        for c in range(triple_count(g))) - weight_unit(g) * triple_count(g) * raised

def overlap(first: Nat, count: Nat, a: Nat, b: Nat) -> Nat:
    return bias + sum(
        bias if first_code(a, first + g) == 0 or first_code(b, first + g) == 0
        else group_overlap(first + g, first_code(a, first + g), first_code(b, first + g))
        for g in range(count)) - count * bias

# A level has the groups of its stage, which other levels may share, and a few extra ones that
# follow them.
def stage(r: Nat, j: Nat) -> Nat: ...
def first_group(s: Nat) -> Nat: ...
def group_count(s: Nat) -> Nat: ...
def extra_groups(r: Nat, j: Nat) -> Nat: ...

@table(54, M, M)
def stage_overlap(s: Nat, a: Nat, b: Nat) -> Nat:
    return overlap(first_group(s), group_count(s), a, b) if a <= b else 0

# What is then left of the repulsion of two cells is credit - debit.
def stored_gauge(r: Nat, j: Nat, a: Nat) -> Nat: ...

def credit(r: Nat, j: Nat, a: Nat, b: Nat) -> Nat:
    return (cell_repulsion(b, a) + stored_gauge(r, j, a) + stored_gauge(r, j, b) + 2 * gauge_bias
            + sum(rival_weight(r, j, i) * score(r, b, a) for i in range(rival_count(r, j))))

def debit(r: Nat, j: Nat, a: Nat, b: Nat) -> Nat:
    s = stage(r, j)
    both = (stage_overlap(s, min(a, b), max(a, b))
            + overlap(first_group(s) + group_count(s), extra_groups(r, j), a, b))
    return 2 * (both // precision + 1) + sum(rival_weight(r, j, i)
                                             * rival_score(rival(r, j, i), b, a)
                                             for i in range(rival_count(r, j)))


# ==== 5. The levels ===============================================================================

# What is left on the decided cells is the level's bound. Its terms, in units of value_unit(r, j) *
# 2^-40, are shifted to be positive. Slot 0 stands for no electron, so that term(r, j, 0, t) is a
# one-electron term. An empty slot has the cell M.
constant_shift = setting(1)
single_shift = setting(2)
pair_shift = setting(3)
def slot_cell(r: Nat, t: Nat) -> Nat: ...
def value_unit(r: Nat, j: Nat) -> Nat: ...
def stored_single(r: Nat, j: Nat, t: Nat) -> Nat: ...

def term(r: Nat, j: Nat, s: Nat, t: Nat) -> Nat:
    def rounded(unit: Nat, a: Nat, b: Nat) -> Nat:
        return 0 if a == M or b == M else min(3 * pair_shift, (
            credit(r, j, a, b) + pair_shift * unit - 3 * pair_shift * unit // 4294967296 - 1
            - debit(r, j, a, b)) // unit)
    return (0 if t < s or j < t // 8 else stored_single(r, j, t) if s == 0
            else rounded(value_unit(r, j), slot_cell(r, s), slot_cell(r, t)))

# The terms of a level's own slots are repeated as costs, in a unit 128 times as large and with
# other shifts. Slots that are empty, or that come before slot s, get a large cost.
cost_single_shift = setting(4)
cost_pair_shift = setting(5)
def large(r: Nat, j: Nat) -> Nat: ...

def four_costs(r: Nat, s: Nat, first: Nat) -> Nat:
    j = first // 8
    shift = cost_single_shift if s == 0 else cost_pair_shift
    def digit(t: Nat, below: Nat) -> Nat:
        fine = term(r, j, s, t) + 128 * shift - (single_shift if s == 0 else pair_shift)
        return (shift + (large(r, j) if s == 0 else 0) if slot_cell(r, t) == M
                else shift + large(r, j) // 2 if t < s
                else min(shift + large(r, j), (fine - (below + 1) * 128 // 32768 - 1) // 128))
    d0 = digit(first, 0)
    d1 = digit(first + 1, d0)
    d2 = digit(first + 2, d1)
    d3 = digit(first + 3, d2)
    return d0 + 32768 * (d1 + 32768 * (d2 + 32768 * d3))

# word(r, s, p) is what an electron in slot s adds to column p. The first columns hold the costs of
# four slots each. The others hold the terms of a slot t in the levels 2 q and 2 q + 1. They start
# with the last slots, which are in the fewest levels. The proof doesn't look inside `column` or
# `words`: it takes the bound from the finished words.
slot_count = sealed(240)
column_start = sealed(77)
column_count = setting(8)
def column_slot(p: Nat) -> Nat: ...
def constant_word(r: Nat, q: Nat) -> Nat: ...

def column(q: Nat, t: Nat) -> Nat:
    return column_start + (slot_count - t) * (slot_count - t + 4 * 8) // (4 * 8) - q

@table(slot_count, route_count * column_count)
def words(s: Nat, i: Nat) -> Nat:
    r = i // column_count
    p = i % column_count
    t = column_slot(p)
    j = 2 * (column(0, t) - p)
    return (four_costs(r, s, 4 * p) if 4 * p < slot_count
            else term(r, j, s, t) + 4294967296 * term(r, j + 1, s, t) if 0 < t else 0)

def word(r: Nat, s: Nat, p: Nat) -> Nat:
    return words(s, r * column_count + p)

# Digit i of a word, with the lower digits as its fractional part.
def lane(base: Nat, i: Nat, w: Nat) -> Real:
    return w // base ** i % base + w % base ** i / base ** i

def level_pair(r: Nat, j: Nat, a: Nat, b: Nat) -> Real:
    return lane(4294967296, j % 2, word(r, slot(r, a), column(j // 2, slot(r, b)))) - pair_shift

def level_single(r: Nat, j: Nat, b: Nat) -> Real:
    return lane(4294967296, j % 2, word(r, 0, column(j // 2, slot(r, b)))) - single_shift

def level_constant(r: Nat, j: Nat) -> Real:
    return lane(4294967296, j % 2, constant_word(r, j // 2)) - constant_shift

# What the charges take from N electrons in the cell b, apart from their pairs.
def single_debit(r: Nat, j: Nat, b: Nat) -> Real:
    first = first_group(stage(r, j))
    count = group_count(stage(r, j)) + extra_groups(r, j)
    empty = sum(empty_value(first + g) for g in range(count))
    lone = sum(empty_value(first + g) if first_code(b, first + g) == 0
               else lone_value(first + g, first_code(b, first + g))
               for g in range(count))
    return N * (real(lone) - empty) + empty

assert 0 < route_count and 0 < precision

# Each level's bound is below what is left of the excess, term by term (`certificate`).
assert all(j < first_level(r) or (
    N * (value_unit(r, j) * (level_single(r, j, b) if slot(r, b) // 8 <= j else 0)
         + (real(N) - 1) * (real(stored_gauge(r, j, b)) - gauge_bias) + trial_potential(b))
    + single_debit(r, j, b) / precision + value_unit(r, j) * level_constant(r, j) <= trial_offset
    and all(slot(r, b) < slot(r, a)
            or (value_unit(r, j) * level_pair(r, j, a, b) if slot(r, b) // 8 <= j else 0)
               + debit(r, j, a, b) <= credit(r, j, a, b)
            for a in range(M)))
    for b in range(M) for r in range(route_count) for j in range(last_level + 1))

# The costs understate the bound (`costDigit_le`). The electrons of one level repel, and by at least
# `crowding` if they share a slot (`le_level_pair`).
def crowding(r: Nat, j: Nat) -> Nat: ...

def cost_lane(r: Nat, s: Nat, t: Nat) -> Real:
    return lane(32768, t % 4, word(r, s, t // 4))

assert all(first_level(r) <= slot(r, b) // 8 and (last_level < slot(r, b) // 8 or (
    slot_cell(r, slot(r, b)) == b and 0 < slot(r, b)
    and 128 * (cost_lane(r, 0, slot(r, b)) - cost_single_shift)
        <= level_single(r, slot(r, b) // 8, b)
    and 128 * real(crowding(r, slot(r, b) // 8)) <= level_pair(r, slot(r, b) // 8, b, b)
    and all(slot(r, b) < slot(r, a) or (
        128 * (cost_lane(r, slot(r, a), slot(r, b)) - cost_pair_shift)
        <= level_pair(r, slot(r, b) // 8, a, b)
        and (slot(r, a) // 8 < slot(r, b) // 8 or 0 <= level_pair(r, slot(r, b) // 8, a, b)))
            for a in range(M))))
    for b in range(M) for r in range(route_count))


# ==== 6. The jobs =================================================================================

# The search is split into jobs. Each starts from a partial state with many descendants, and leaves
# those children that are jobs themselves. The jobs form a tree, which is stored in order of the
# last electron's slot and then of the origin: a route for its root, and otherwise route_count plus
# the parent. The proof doesn't look inside these.
def stored_job_count() -> Nat: ...
job_count = stored_job_count()
job_bits = sealed(12)
deepest = 19
def job_step(job: Nat) -> Nat: ...

@table(job_count)
def job_key(job: Nat) -> Nat:
    return job_step(job) + (0 if job == 0 else job_key(job - 1))

def job_start(job: Nat) -> Nat:
    return job_key(job) // (route_count + job_count)

def job_origin(job: Nat) -> Nat:
    return job_key(job) % (route_count + job_count)

@table(job_count)
def job_route(job: Nat) -> Nat:
    return (job_origin(job) if job == 0 or job_origin(job) < route_count
            else job_route(min(job - 1, job_origin(job) - route_count)))

@table(job_count)
def job_size(job: Nat) -> Nat:
    return (0 if job == 0 or job_origin(job) < route_count
            else job_size(min(job - 1, job_origin(job) - route_count)) + 1)

@table(job_count, 13)
def job_slot(job: Nat, i: Nat) -> Nat:
    return (job_start(job) if job == 0 or job_size(job) <= i + 1
            else job_slot(min(job - 1, job_origin(job) - route_count), i))

# Binary search for the job with this start and origin.
def find_job(steps: Nat, low: Nat, start: Nat, origin: Nat) -> Nat:
    middle = min(low + 2 ** (steps - 1), job_count - 1)
    return low if steps == 0 else find_job(
        steps - 1, middle if job_key(middle) <= start * (route_count + job_count) + origin else low,
        start, origin)

# What a job's electrons add to each column is worked out only once. Later jobs need fewer columns,
# and so less memory.
def job_sum(job: Nat, k: Nat, p: Nat) -> Nat:
    i = job_route(job) * column_count + p
    return words(0, i) + sum(words(job_slot(job, l), i) for l in range(k))

def shelf_start(i: Nat) -> Nat: ...
def shelf_length(i: Nat) -> Nat: ...

first0 = shelf_start(0)
@table(shelf_start(1) - first0, shelf_length(0))
def shelf0(i: Nat, p: Nat) -> Nat:
    return job_sum(first0 + i, job_size(first0 + i), p)

def job_word(job: Nat, p: Nat) -> Nat:
    return (shelf0(job - first0, p) if first0 <= job else job_sum(job, job_size(job), p))

@table(job_count, last_level // 2 + 2)
def job_value(job: Nat, q: Nat) -> Nat:
    return constant_word(job_route(job), q) + sum(
        job_sum(job, i, column(q, job_slot(job, i))) for i in range(job_size(job)))


# ==== 7. The search ===============================================================================

# The slots of the electrons after those of the job are digits in base 256, dealt in turn onto
# the words s0, s1, ..., newest first. This adds up column p over all the electrons. The loop is
# written out because calls are slow.
def gather(r: Nat, job: Nat, p: Nat, s0: Nat, s1: Nat, s2: Nat) -> Nat:
    i = r * column_count + p
    return job_word(job, p) + (
        0 if s0 == 0 else words(s0 % 256, i) + (
        0 if s1 == 0 else words(s1 % 256, i) + (
        0 if s2 == 0 else words(s2 % 256, i) + (
        0 if s0 // 256 == 0 else words(s0 // 256 % 256, i) + (
        0 if s1 // 256 == 0 else words(s1 // 256 % 256, i) + (
        0 if s2 // 256 == 0 else words(s2 // 256 % 256, i) + (
        0 if s0 // 256 // 256 == 0 else words(s0 // 256 // 256 % 256, i) + (
        0 if s1 // 256 // 256 == 0 else words(s1 // 256 // 256 % 256, i) + (
        0 if s2 // 256 // 256 == 0 else words(s2 // 256 // 256 % 256, i) + (
        0 if s0 // 256 // 256 // 256 == 0 else words(s0 // 256 // 256 // 256 % 256, i) + (
        0 if s1 // 256 // 256 // 256 == 0 else words(s1 // 256 // 256 // 256 % 256, i) + (
        0 if s2 // 256 // 256 // 256 == 0 else words(s2 // 256 // 256 // 256 % 256, i) + (
        0 if s0 // 256 // 256 // 256 // 256 == 0
            else words(s0 // 256 // 256 // 256 // 256 % 256, i) + (
        0 if s1 // 256 // 256 // 256 // 256 == 0
                else words(s1 // 256 // 256 // 256 // 256 % 256, i) + (
        0 if s2 // 256 // 256 // 256 // 256 == 0
                    else words(s2 // 256 // 256 // 256 // 256 % 256, i) + (
        0 if s0 // 256 // 256 // 256 // 256 // 256 == 0
                        else words(s0 // 256 // 256 // 256 // 256 // 256 % 256, i) + (
        0 if s1 // 256 // 256 // 256 // 256 // 256 == 0
                            else words(s1 // 256 // 256 // 256 // 256 // 256 % 256, i) + (
        0 if s2 // 256 // 256 // 256 // 256 // 256 == 0
                                else words(s2 // 256 // 256 // 256 // 256 // 256 % 256, i) + (
        0 if s0 // 256 // 256 // 256 // 256 // 256 // 256 == 0
                                    else words(s0 // 256 // 256 // 256 // 256 // 256 // 256 % 256,
                                        i)
        )))))))))))))))))))

assert 8 * (last_level + 1) <= 256

# The word with the values of the levels 2 q and 2 q + 1.
def value(k: Nat, r: Nat, job: Nat, q: Nat, s0: Nat, s1: Nat, s2: Nat) -> Nat:
    return job_value(job, q) if s0 == 0 or k == 0 else (
        value(k - 1, r, job, q, s1, s2, s0 // 256)
        + gather(r, job, column(q, s0 % 256), s1, s2, s0 // 256))

# The slot of electron i.
def electron(k: Nat, job: Nat, i: Nat, s0: Nat, s1: Nat, s2: Nat) -> Nat:
    return (job_slot(job, i) if s0 == 0 or k == 0 else s0 % 256 if k == i + 1
            else electron(k - 1, job, i, s1, s2, s0 // 256))

# This is 0 only if some job starts from slot `start` with these k electrons.
def unlisted(k: Nat, r: Nat, job: Nat, start: Nat, s0: Nat, s1: Nat, s2: Nat) -> Nat:
    other = find_job(job_bits, 0, start, r if k == 0 else route_count + job)
    return (sum(0 if job_slot(other, i) == electron(k, job, i, s0, s1, s2) else 1 for i in range(k))
            if other < job_count and job_route(other) == r and job_size(other) == k
            and job_start(other) == start else 1)

# The few complete states that survive are tested exactly.
def unsettled(r: Nat, job: Nat, s0: Nat, s1: Nat, s2: Nat) -> Nat:
    @table(N)
    def x(i: Nat) -> Nat:
        return slot_cell(r, electron(N, job, i, s0, s1, s2))
    deficit = sum(trial_potential(x(i)) for i in range(N)) - (
        trial_offset + sum(cell_repulsion(x(i), x(k)) for i in range(N) for k in range(i)))
    return 0 if deficit == 0 else prod(
        0 if exception_deficit(e) == deficit
        and sum(0 if x(i) == exception_cell(e, i) else 1 for i in range(N)) == 0 else 1
        for e in range(exception_count))

# This is 0 only if the route decides every cell.
@table(route_count)
def undecided(r: Nat) -> Nat:
    return sum(slot(r, a) // 8 - last_level for a in range(M))

# `room` is how far a level's bound is below zero, plus no_room. Subtraction stops at 0, which can
# only make it too large.
no_room = setting(6)

@table(N + 1)
def full_room(k: Nat) -> Nat:
    return 128 * (no_room + 1) + constant_shift + sum(single_shift + i * pair_shift
        for i in range(k))

def first_room(j: Nat, k: Nat, w: Nat) -> Nat:
    return (full_room(k) - w // 4294967296 ** (j % 2) % 4294967296) // 128

# A slot gains as much as its cost digit is below this.
def no_cost(k: Nat) -> Nat:
    return cost_single_shift + k * cost_pair_shift

def gain(free: Nat, here0: Nat, here1: Nat) -> Nat:
    return 8 * free - (
        min(free, here0 // 1 % 32768) + (
        min(free, here0 // 32768 % 32768) + (
        min(free, here0 // 1073741824 % 32768) + (
        min(free, here0 // 35184372088832 % 32768) + (
        min(free, here1 // 1 % 32768) + (
        min(free, here1 // 32768 % 32768) + (
        min(free, here1 // 1073741824 % 32768) + (
        min(free, here1 // 35184372088832 % 32768)))))))))

# How far below zero the bound could get, if every slot with a gain were filled. Any further
# electron in a slot gains at least `step` less, so it seldom pays to fill one again.
def hope(step: Nat, free: Nat, room: Nat, here0: Nat, here1: Nat) -> Nat:
    total = gain(free, here0, here1)
    return room + total + N * (0 if total <= step else gain(free - step, here0, here1)) - no_room

# This is 0 only if every state is settled, or left to another job, that has its other electrons
# from slot `start` onwards and in level j or later. The words here0, ... hold this level's costs,
# and `ahead` and next0, ... the next one's value and costs.
def sweep(fuel: Nat, r: Nat, job: Nat, j: Nat, k: Nat, start: Nat, room: Nat, spare: Nat,
          ahead: Nat, here0: Nat, here1: Nat, next0: Nat, next1: Nat, s0: Nat, s1: Nat,
          s2: Nat) -> Nat:
    free = no_cost(k)

    def place(t: Nat, cost: Nat) -> Nat:
        new0 = here0 + words(t, r * column_count + (2 * j + 0))
        new1 = here1 + words(t, r * column_count + (2 * j + 1))
        new_room = room + free - cost
        new_spare = hope(crowding(r, j), free + cost_pair_shift, new_room, new0, new1)
        return (0 if new_spare == 0 or t < start or slot_cell(r, t) == M or k == N
                else 1 if fuel == 0 or k == deepest
                else 0 if s0 == 0 and unlisted(k + 1, r, job, t, s2 * 256 + t, s0, s1) == 0
                else sweep(fuel - 1, r, job, j, k + 1, t, new_room, new_spare,
                           ahead + gather(r, job, column((j + 1) // 2, t), s0, s1, s2), new0, new1,
                           next0 + words(t, r * column_count + (2 * (j + 1) + 0)),
                           next1 + words(t, r * column_count + (2 * (j + 1) + 1)),
                           s2 * 256 + t, s0, s1))

    def leave(new_room: Nat) -> Nat:
        new_spare = hope(crowding(r, j + 1), free, new_room, next0, next1)
        return ((unsettled(r, job, s0, s1, s2) if k == N else undecided(r)) if j == last_level
                else 0 if new_spare == 0 else 1 if fuel == 0
                else sweep(fuel - 1, r, job, j + 1, k, start, new_room, new_spare,
                           value(k, r, job, (j + 2) // 2, s0, s1, s2) if j % 2 == 0 else ahead,
                           next0, next1,
                           gather(r, job, 2 * (j + 2) + 0, s0, s1, s2),
                           gather(r, job, 2 * (j + 2) + 1, s0, s1, s2), s0, s1, s2))

    # Passing a slot by uses up its gain, and filling it uses up its cost if that is positive.
    def fill(left0: Nat) -> Nat:
        cost0 = here0 // 1 % 32768
        left1 = left0 - (free - cost0)
        cost1 = here0 // 32768 % 32768
        left2 = left1 - (free - cost1)
        cost2 = here0 // 1073741824 % 32768
        left3 = left2 - (free - cost2)
        cost3 = here0 // 35184372088832 % 32768
        left4 = left3 - (free - cost3)
        cost4 = here1 // 1 % 32768
        left5 = left4 - (free - cost4)
        cost5 = here1 // 32768 % 32768
        left6 = left5 - (free - cost5)
        cost6 = here1 // 1073741824 % 32768
        left7 = left6 - (free - cost6)
        cost7 = here1 // 35184372088832 % 32768
        left8 = left7 - (free - cost7)
        return (
            (place(8 * j + 0, cost0) if cost0 < left1 else 0) + (
            (place(8 * j + 1, cost1) if cost1 < left2 else 0) + (
            (place(8 * j + 2, cost2) if cost2 < left3 else 0) + (
            (place(8 * j + 3, cost3) if cost3 < left4 else 0) + (
            (place(8 * j + 4, cost4) if cost4 < left5 else 0) + (
            (place(8 * j + 5, cost5) if cost5 < left6 else 0) + (
            (place(8 * j + 6, cost6) if cost6 < left7 else 0) + (
            (place(8 * j + 7, cost7) if cost7 < left8 else 0)))))))))

    return fill(spare + free) + (leave(first_room(j + 1, k, ahead)) if no_room < room else 0)

longest_path = setting(7)

def run_job(r: Nat, job: Nat, j: Nat, k: Nat) -> Nat:
    here0 = gather(r, job, 2 * j + 0, 0, 0, 0)
    here1 = gather(r, job, 2 * j + 1, 0, 0, 0)
    room = first_room(j, k, value(k, r, job, j // 2, 0, 0, 0))
    return sweep(longest_path, r, job, j, k, job_start(job), room,
                 hope(crowding(r, j), no_cost(k), room, here0, here1),
                 value(k, r, job, (j + 1) // 2, 0, 0, 0), here0, here1,
                 gather(r, job, 2 * (j + 1) + 0, 0, 0, 0),
                 gather(r, job, 2 * (j + 1) + 1, 0, 0, 0), 0, 0, 0)

# Every route has a first job, and no job finds anything wrong (`settles_of_survives`).
assert all(first_level(r) <= last_level and unlisted(0, r, 0, 8 * first_level(r), 0, 0, 0) == 0
           for r in range(route_count))
assert all(run_job(job_route(job), job, job_start(job) // 8, job_size(job)) == 0
           for job in range(job_count))


# Left out here: 89 repetitive lines, which define correction_digit, correction_scale, exception_lift, exception_carry, correction_total, plan_cell, plan_weight, plan_scale, plan_occupation, plan_mass, plan_carry, plan_energy and more.
```

The certificate's arrays, by value or by size: plan_cell: 225 × 19; plan_weight: 225 × 15; exception_cell: 424 × 19; correction_digit: 225 × 12; rival: 2 × 32 × 1; rival_weight: 2 × 32 × 1; stored_gauge: 2 × 32 × 225; stored_single: 2 × 32 × 240; rival_count: 2 × 32; stage: 2 × 32; extra_groups: 2 × 32; value_unit: 2 × 32; large: 2 × 32; crowding: 2 × 32; constant_word: 2 × 16; first_group: 54; group_count: 54; first_triple: 2043; triple_count: 2043; weight_unit: 2043; stored_weight: 13439 × 3; charge_target: 13439 × 3; touches: 2043 × 225; group_code: 2043; code_byte: 3 × 210496 × 3; small_codes: 599720; setting = [1099511627776, 536870912, 28256363, 3139595, 5461, 431, 33554432, 49, 2118]; first_level = [1, 1]; slot: 2 × 225; slot_cell: 2 × 240; column_slot: 2118; stored_score: 2 × 225 × 225; job_step: 2136; stored_job_count = 2136; shelf_start = [0, 2136]; shelf_length = [1992].

## Proof

Comments that start with `-->` or `/->` are Lean's own output: what is new in the first goal and its hypotheses before the next tactic, apart from very long entries. In them, … is a subterm that hasn't changed since that goal or hypothesis was last shown.

```lean
-- Left out here: 16 repetitive declarations (Plan, mean, mean_const, …, pairEnergy_add).
noncomputable section
namespace SCE
open Finset
section Pairs
variable {ι κ : Type*} [Fintype ι] {N : ℕ} {w w' : ι → ι → ℝ} {m n : ι → ℕ}

/-- The energies of two interactions subtract. -/
theorem pairEnergy_sub :
    pairEnergy (fun a b ↦ w a b - w' a b) n = pairEnergy w n - pairEnergy w' n := by
  simp only [eq_sub_iff_add_eq, ← pairEnergy_add, sub_add_cancel]

-- Left out here: 8 repetitive declarations (pairEnergy_div_const, pairEnergy_add_single, Trial, …, IsSymmetry).
end Pairs
namespace Trial
variable {ι τ β : Type*} [Fintype ι] [LinearOrder β] {N : ℕ} {E : (ι → ℕ) → ℝ} (T : Trial E)

/-- The identity is always a symmetry. -/
theorem isSymmetry_one : T.IsSymmetry 1 := ⟨fun _ ↦ rfl, fun _ ↦ id⟩

/-- No score of any image of the state `n` is lower than its own score `r`. -/
def IsLowest (score : τ → (ι → ℕ) → β) (r : τ) (n : ι → ℕ) : Prop :=
  ∀ s σ, T.IsSymmetry σ → score r n ≤ score s (n ∘ σ.symm)

/-- **Without loss of generality**, one of a state's scores is the lowest. For if any state is
unsettled, then so is one whose score can't be lowered. -/
theorem settles_of_isLowest [Finite τ] [Nonempty τ] (score : τ → (ι → ℕ) → β)
    (h : ∀ r n, ∑ a, n a = N → T.IsLowest score r n → T.Settles n) (n : ι → ℕ)
    (hn : ∑ a, n a = N) : T.Settles n := …  -- left out, as it's much like another proof

end Trial

/-!
## Quadratic functions of a list

A search places the particles one at a time, so from here on a state is a list `x 0, x 1, …` of
their sites. Its bounds are sums over the particles placed so far, and over their pairs. There are
two ways to show that one such sum is less than another, without looking at whole states. One is to
take out terms that can't be negative, and the other is to compare what is left term by term.
-/

section Lists

variable {ι α κ : Type*} {N : ℕ}

/-- The state with particles on the sites `x 0, …, x (k - 1)`. -/
def state [DecidableEq ι] (x : ℕ → ι) (k : ℕ) : ι → ℕ := ∑ i ∈ range k, Pi.single (x i) 1

/-- The first `N` particles are listed in order of the ranks of their sites. -/
def IsSorted (rank : ι → ℕ) (N : ℕ) (x : ℕ → ι) : Prop := ∀ i < N, ∀ l ≤ i, rank (x l) ≤ rank (x i)

/-- The particles of any state can be listed in order. -/
theorem exists_isSorted [Fintype ι] [DecidableEq ι] [NeZero N] (rank : ι → ℕ) {n : ι → ℕ}
    (hn : ∑ a, n a = N) : ∃ x, IsSorted rank N x ∧ state x N = n := by
  obtain e : Fin N ≃ Σ a, Fin (n a) := Fintype.equivOfCardEq (by simp [hn])
  let σ := (Tuple.sort fun i ↦ rank (e i).1).trans e
  refine ⟨fun i ↦ (σ (.ofNat N i)).1, fun i hi l hl ↦ ?_, funext fun a ↦ ?_⟩
  --> i : ℕ;  hi : i < N;  l : ℕ;  hl : l ≤ i
  --> ⊢ rank ((fun i => (σ (Fin.ofNat N i)).fst) l) ≤ rank ((fun i => (σ (Fin.ofNat N i)).fst) i)
  · exact Tuple.monotone_sort (fun i ↦ rank (e i).1)
      ((l.mod_le N).trans (hl.trans (Nat.mod_eq_of_lt hi).ge))
  --> a : ι  ⊢ state (fun i => (σ (Fin.ofNat N i)).fst) N a = n a
  · simp only [state, sum_range, Fin.ofNat_val_eq_self]
    --> ⊢ (∑ x, Pi.single (σ x).fst 1) a = n a
    rw [σ.sum_comp fun p ↦ Pi.single p.1 1, Fintype.sum_sigma]
    --> ⊢ (∑ x, ∑ y, Pi.single ⟨x, y⟩.fst 1) a = n a
    simp [Pi.single_apply]

/-- A sum over the sites, weighted by their occupations, is a sum over the particles. -/
theorem sum_mul_state [Fintype ι] [DecidableEq ι] (f : ι → ℝ) (x : ℕ → ι) (k : ℕ) :
    ∑ a, f a * state x k a = ∑ i ∈ range k, f (x i) := by
  simp [state, -sum_boole, Pi.single_apply, mul_sum, sum_comm (t := range k)]

/-- The terms of a quadratic function of particles, each of which has a label in `α`. A label is
usually just the particle's site. -/
inductive Term (α : Type*)
  /-- The constant term. -/
  | const
  /-- The term of one particle. -/
  | single (b : α)
  /-- The term of two particles, of which `a` is the earlier in the list. -/
  | pair (a b : α)

/-- A quadratic function of a list of particles, given by the value of each term. -/
abbrev Quadratic (α : Type*) := Term α → ℝ

namespace Quadratic

variable (Q R : Quadratic α) (x : ℕ → α) (k : ℕ)

/-- What it costs to add a particle at `b` to the first `k` of the list. -/
def cost (b : α) : ℝ := Q (.single b) + ∑ i ∈ range k, Q (.pair (x i) b)

/-- The value for the first `k` particles of the list. -/
def eval : ℝ := Q .const + ∑ i ∈ range k, Q.cost x i (x i)

/-- Each particle adds its cost. -/
theorem eval_succ : Q.eval x (k + 1) = Q.eval x k + Q.cost x k (x k) := by
  simp only [eval, sum_range_succ, add_assoc]

/-- Values subtract. -/
theorem eval_sub : (Q - R).eval x k = Q.eval x k - R.eval x k := by
  simp only [eval, cost, Pi.sub_apply, sum_sub_distrib, sub_add_sub_comm]

/-- A constant factor comes out of a value. -/
theorem eval_smul (c : ℝ) : (c • Q).eval x k = c * Q.eval x k := by
  simp only [eval, cost, Pi.smul_apply, smul_eq_mul, mul_add, mul_sum]

/-- The value of a finite sum is the sum of the values. -/
theorem eval_sum (s : Finset κ) (Q : κ → Quadratic α) :
    (∑ c ∈ s, Q c).eval x k = ∑ c ∈ s, (Q c).eval x k := by
  simp only [eval, cost, Finset.sum_apply, sum_add_distrib, sum_comm (s := s)]

/-- A constant `e`, plus the energy of the interaction `w` in the external potential `-v`. -/
def ofEnergy (e : ℝ) (w : ι → ι → ℝ) (v : ι → ℝ) : Quadratic ι
  | .const => e
  | .single b => -v b
  | .pair a b => w b a

/-- A list has the energy of its state. -/
theorem eval_ofEnergy [Fintype ι] [DecidableEq ι] {e : ℝ} {w : ι → ι → ℝ} {v : ι → ℝ}
    (hw : ∀ a b, w a b = w b a) (x : ℕ → ι) (k : ℕ) :
    (ofEnergy e w v).eval x k = e + pairEnergy w (state x k) - ∑ a, v a * state x k a := by
  rw [sum_mul_state]
  --> ⊢ (ofEnergy e w v).eval x k = e + pairEnergy w (state x k) - ∑ i ∈ range k, v (x i)
  induction k with
  --> ⊢ (ofEnergy e w v).eval x 0 = e + pairEnergy w (state x 0) - ∑ i ∈ range 0, v (x i)
  | zero => simp [eval, ofEnergy, state, pairEnergy]
  | succ k ih =>
    --> ih : (ofEnergy e w v).eval x k = e + pairEnergy w (state x k) - ∑ i ∈ range k, v (x i)
    --> ⊢ (ofEnergy e w v).eval x (k + 1) = e + pairEnergy w (state x (k + 1)) - ∑ i ∈ range (k + 1), v (x i)
    have more : state x (k + 1) = state x k + Pi.single (x k) 1 := sum_range_succ _ k
    rw [eval_succ, ih, more, pairEnergy_add_single hw, sum_mul_state, sum_range_succ]
    --> ⊢ e + pairEnergy w (state x k) - ∑ i ∈ range k, v (x i) + (ofEnergy e w v).cost x k (x k) = e + (pairEnergy w (state x k) + ∑ i ∈ range k, w (x k) (x i)) - (∑ x_1 ∈ range k, v (x x_1) + v (x k))
    simp only [cost, ofEnergy]
    --> ⊢ … + (-v (x k) + ∑ i ∈ range k, w (x k) (x i)) = … - (∑ i ∈ range k, v (x i) + v (x k))
    ring

/-- The function `z * (z - 1)`, where `z` is the total *charge* less a target `t`, and a particle at
`b` has the whole charge `q b`. With large charges, it is practically a square. -/
def ofCharge (q : α → ℤ) (t : ℤ) : Quadratic α
  | .const => t * (t + 1)
  | .single b => q b * (q b - 2 * t - 1)
  | .pair a b => 2 * (q a * q b)

/-- The terms of `ofCharge` are those of `z ^ 2 - z`, multiplied out. -/
theorem eval_ofCharge (q : α → ℤ) (t : ℤ) :
    (ofCharge q t).eval x k =
      (∑ i ∈ range k, q (x i) - t) ^ 2 - (∑ i ∈ range k, q (x i) - t) := by
  simp only [eval, cost, ofCharge, ← mul_sum, ← sum_mul, Int.cast_sum]
  --> ⊢ ↑t * (↑t + 1) + ∑ i ∈ range k, (↑(q (x i)) * (↑(q (x i)) - 2 * ↑t - 1) + 2 * ((∑ i ∈ range i, ↑(q (x i))) * ↑(q (x i)))) = (∑ x_1 ∈ range k, ↑(q (x x_1)) - ↑t) ^ 2 - (∑ x_1 ∈ range k, ↑(q (x x_1)) - ↑t)
  induction k with
  --> ⊢ ↑t * (↑t + 1) + ∑ i ∈ range 0, … = (∑ x_1 ∈ range 0, ↑(q (x x_1)) - ↑t) ^ 2 - (∑ x_1 ∈ range 0, ↑(q (x x_1)) - ↑t)
  | zero => simp only [sum_range_zero]; /-> ⊢ ↑t * (↑t + 1) + 0 = (0 - ↑t) ^ 2 - (0 - ↑t) -/ ring
  --> ih : ↑t * (↑t + 1) + ∑ i ∈ range k, (↑(q (x i)) * (↑(q (x i)) - 2 * ↑t - 1) + 2 * ((∑ i ∈ range i, ↑(q (x i))) * ↑(q (x i)))) = (∑ x_1 ∈ range k, ↑(q (x x_1)) - ↑t) ^ 2 - (∑ x_1 ∈ range k, ↑(q (x x_1)) - ↑t)
  --> ⊢ ↑t * (↑t + 1) + ∑ i ∈ range (k + 1), … = (∑ x_1 ∈ range (k + 1), ↑(q (x x_1)) - ↑t) ^ 2 - (∑ x_1 ∈ range (k + 1), ↑(q (x x_1)) - ↑t)
  | succ k ih => simp only [sum_range_succ]; /-> ⊢ ↑t * (↑t + 1) + (∑ i ∈ range k, … + (↑(q (x k)) * (↑(q (x k)) - 2 * ↑t - 1) + 2 * ((∑ i ∈ range k, ↑(q (x i))) * ↑(q (x k))))) = (∑ x_1 ∈ range k, ↑(q (x x_1)) + ↑(q (x k)) - ↑t) ^ 2 - (∑ x_1 ∈ range k, ↑(q (x x_1)) + ↑(q (x k)) - ↑t) -/ linear_combination ih

/-- **Charge is whole**, so the total is never strictly between `t` and `t + 1`. -/
theorem eval_ofCharge_nonneg (q : α → ℤ) (t : ℤ) : 0 ≤ (ofCharge q t).eval x k := by
  rw [eval_ofCharge, sub_nonneg]
  --> ⊢ ↑(∑ i ∈ range k, q (x i)) - ↑t ≤ (↑(∑ i ∈ range k, q (x i)) - ↑t) ^ 2
  exact mod_cast Int.le_self_sq _

variable {Q R x}

/-- **Comparing term by term.** Each of `N` particles is in `N - 1` pairs, so it may lend them any
amount, its `gauge`. It also answers for an `N`th of the constant. -/
theorem eval_le_eval [NeZero N] (gauge : α → ℝ)
    (pairs : ∀ i < N, ∀ l < i,
      Q (.pair (x l) (x i)) ≤ R (.pair (x l) (x i)) + (gauge (x l) + gauge (x i)))
    (singles : ∀ i < N, Q .const + N * (Q (.single (x i)) + (N - 1) * gauge (x i)) ≤
      R .const + N * R (.single (x i))) :
    Q.eval x N ≤ R.eval x N := by
  have lent (k : ℕ) : ∑ i ∈ range k, ∑ l ∈ range i, (gauge (x l) + gauge (x i)) =
      (k - 1) * ∑ i ∈ range k, gauge (x i) := by
    induction k with
    --> ⊢ ∑ i ∈ range 0, ∑ l ∈ range i, (gauge (x l) + gauge (x i)) = (↑0 - 1) * ∑ i ∈ range 0, gauge (x i)
    | zero => simp
    | succ k ih =>
      --> ih : ∑ i ∈ range k, ∑ l ∈ range i, (gauge (x l) + gauge (x i)) = (↑k - 1) * ∑ i ∈ range k, gauge (x i)
      --> ⊢ ∑ i ∈ range (k + 1), … = (↑(k + 1) - 1) * ∑ i ∈ range (k + 1), gauge (x i)
      rw [sum_range_succ, ih, sum_range_succ, sum_add_distrib, sum_const, card_range, k.cast_succ]
      --> ⊢ (↑k - 1) * ∑ i ∈ range k, gauge (x i) + (∑ x_1 ∈ range k, gauge (x x_1) + k • gauge (x k)) = (↑k + 1 - 1) * (∑ x_1 ∈ range k, gauge (x x_1) + gauge (x k))
      ring
  have two := sum_le_sum fun i hi ↦ sum_le_sum fun l hl ↦
    pairs i (mem_range.1 hi) l (mem_range.1 hl)
  --> two : ∑ i ∈ range N, ∑ i_1 ∈ range i, Q (Term.pair (x i_1) (x i)) ≤ ∑ i ∈ range N, ∑ i_1 ∈ range i, (R (Term.pair (x i_1) (x i)) + (gauge (x i_1) + gauge (x i)))
  have one := sum_le_sum fun i hi ↦ singles i (mem_range.1 hi)
  --> one : ∑ i ∈ range N, (Q Term.const + ↑N * (Q (Term.single (x i)) + (↑N - 1) * gauge (x i))) ≤ ∑ i ∈ range N, (R Term.const + ↑N * R (Term.single (x i)))
  simp only [eval, cost, sum_add_distrib, ← mul_sum, sum_const, card_range, nsmul_eq_mul, ← mul_add,
    mul_le_mul_iff_right₀ (Nat.cast_pos.2 (NeZero.pos N) : (0 : ℝ) < N)] at one two lent ⊢
  --> one : Q Term.const + (∑ x_1 ∈ range N, Q (Term.single (x x_1)) + (↑N - 1) * ∑ i ∈ range N, gauge (x i)) ≤ R Term.const + ∑ i ∈ range N, R (Term.single (x i))
  --> two : … ≤ ∑ x_1 ∈ range N, ∑ x_2 ∈ range x_1, R (Term.pair (x x_2) (x x_1)) + (∑ x_1 ∈ range N, ∑ x_2 ∈ range x_1, gauge (x x_2) + ∑ x_1 ∈ range N, ↑x_1 * gauge (x x_1))
  --> lent : ∀ (k : ℕ), ∑ x_1 ∈ range k, ∑ x_2 ∈ range x_1, gauge (x x_2) + ∑ x_1 ∈ range k, ↑x_1 * gauge (x x_1) = (↑k - 1) * ∑ x_1 ∈ range k, gauge (x x_1)
  --> ⊢ Q Term.const + (∑ x_1 ∈ range N, Q (Term.single (x x_1)) + ∑ x_1 ∈ range N, ∑ i ∈ range x_1, Q (Term.pair (x i) (x x_1))) ≤ R Term.const + (∑ x_1 ∈ range N, R (Term.single (x x_1)) + ∑ x_1 ∈ range N, ∑ i ∈ range x_1, R (Term.pair (x i) (x x_1)))
  linarith [lent N]

end Quadratic

end Lists

/-!
## Sweeps

Suppose that we know the particles on some *decided* sites, and want a lower bound on the energy
that holds wherever the others are. Take out of the energy terms that can't be negative, and move
energy between the pairs and the single particles. If what is left is never negative for an
undecided particle, then its value on the decided ones is such a bound. A sweep has one for each of
a growing sequence of sets of sites.
-/

section Sweeps

variable {ι τ β : Type*} {N j k : ℕ} {x : ℕ → ι}

/-- A sweep decides the sites in order, one block at each *level*, and has a bound for each. -/
structure Sweep (ι : Type*) where
  /-- The place of each site in the order. -/
  rank : ι → ℕ
  /-- The level that decides each site. -/
  level : ι → ℕ
  /-- The levels follow the order. -/
  level_mono : ∀ {a b}, rank a ≤ rank b → level a ≤ level b
  /-- The number of the first level. -/
  first : ℕ
  /-- The number of the last level. It needn't be the last that has sites. -/
  last : ℕ
  /-- The bound of each level, as a function of the particles on the sites decided so far. -/
  bound : ℕ → Quadratic ι

namespace Sweep

variable (S : Sweep ι)

/-- The levels up to `j` decide exactly the first `k` of the `N` particles. -/
def Decides (N : ℕ) (x : ℕ → ι) (j k : ℕ) : Prop := k ≤ N ∧ ∀ i < N, S.level (x i) ≤ j ↔ i < k

/-- A list of `N` particles that no level excludes. -/
structure Survives (N : ℕ) (x : ℕ → ι) : Prop where
  /-- It is in the order of the sweep. -/
  sorted : IsSorted S.rank N x
  /-- The bound of every level is negative. -/
  neg : ∀ j ∈ Icc S.first S.last, ∀ k, S.Decides N x j k → (S.bound j).eval x k < 0

/-- The bound of the level `j` as a function of all the particles, with zeros for the undecided. -/
def padded (j : ℕ) : Quadratic ι
  | .const => S.bound j .const
  | .single b => if S.level b ≤ j then S.bound j (.single b) else 0
  | .pair a b => if S.level b ≤ j then S.bound j (.pair a b) else 0

/-- Padding doesn't change the value. -/
theorem eval_padded (h : S.Decides N x j k) : (S.padded j).eval x N = (S.bound j).eval x k := by
  have decided : range k = {i ∈ range N | S.level (x i) ≤ j} := by grind [Decides]
  rw [Quadratic.eval, Quadratic.eval, decided, sum_filter]
  --> ⊢ S.padded j Term.const + ∑ i ∈ range N, (S.padded j).cost x i (x i) = S.bound j Term.const + ∑ a ∈ range N, if S.level (x a) ≤ j then (S.bound j).cost x a (x a) else 0
  refine congrArg _ (sum_congr rfl fun i _ ↦ ?_)
  --> i : ℕ;  x✝ : i ∈ range N
  --> ⊢ (S.padded j).cost x i (x i) = if S.level (x i) ≤ j then (S.bound j).cost x i (x i) else 0
  by_cases hi : S.level (x i) ≤ j <;> simp [Quadratic.cost, padded, hi]

variable [DecidableEq ι]

/-- A proof that the level `j` bounds the energy `H` of the states in a `region`. Once a minorant
has been found, it takes one inequality for each pair of sites and one for each site. -/
structure Certificate (N j : ℕ) (H : (ι → ℕ) → ℝ) (region : Set (ι → ℕ)) where
  /-- What is left of the energy, after taking out any terms that aren't negative in the region. -/
  minorant : Quadratic ι
  /-- It is indeed at most the energy. -/
  minorant_le : ∀ x, state x N ∈ region → minorant.eval x N ≤ H (state x N)
  /-- What a particle lends to each of its pairs. -/
  gauge : ι → ℝ
  /-- The unit in which the level measures energy. -/
  unit : NNReal
  /-- The bound is below the minorant for each pair. -/
  pair_le : ∀ a b, S.rank a ≤ S.rank b →
    unit * S.padded j (.pair a b) ≤ minorant (.pair a b) + (gauge a + gauge b)
  /-- The bound is below the minorant for each particle, with its share of the constant. -/
  single_le : ∀ b,
    unit * S.bound j .const + N * (unit * S.padded j (.single b) + (N - 1) * gauge b) ≤
      minorant .const + N * minorant (.single b)

variable {S} in
/-- **A level bounds the energy of every completion** of the particles that it has decided. -/
theorem Certificate.bound_le [NeZero N] {H : (ι → ℕ) → ℝ} {region : Set (ι → ℕ)}
    (C : S.Certificate N j H region) (sorted : IsSorted S.rank N x) (mem : state x N ∈ region)
    (hk : S.Decides N x j k) : C.unit * (S.bound j).eval x k ≤ H (state x N) := calc
  _ = ((C.unit : ℝ) • S.padded j).eval x N := by rw [Quadratic.eval_smul, S.eval_padded hk]
  _ ≤ C.minorant.eval x N := Quadratic.eval_le_eval C.gauge
    (fun i hi l hl ↦ C.pair_le _ _ (sorted i hi l hl.le)) fun i _ ↦ C.single_le (x i)
  _ ≤ H (state x N) := C.minorant_le x mem

end Sweep

/-- **The sweep theorem.** Take any energy `E`, a trial potential `T`, and sweeps `S r` along one or
more *routes*, each in charge of the states for which its score is the lowest. Suppose that every
level has a certificate, and that every survivor is an exception or isn't low. Then the bound of `T`
holds, at every density. -/
theorem isLowerBound_of_sweeps [Fintype ι] [DecidableEq ι] [Finite τ] [Nonempty τ] [LinearOrder β]
    [NeZero N] {E : (ι → ℕ) → ℝ} (T : Trial E) (S : τ → Sweep ι) (score : τ → (ι → ℕ) → β)
    (levels : ∀ r, ∀ j ∈ Icc (S r).first (S r).last,
      (S r).Certificate N j T.excess {n | T.IsLowest score r n})
    (survivors : ∀ r x, (S r).Survives N x → T.Settles (state x N)) (ρ : ι → ℝ) :
    IsLowerBound E N ρ (T.bound ρ) := by
  refine T.isLowerBound (T.settles_of_isLowest score fun r n hn lowest low ↦ ?_)
  --> r : τ;  n : ι → ℕ;  hn : ∑ a, n a = N;  lowest : T.IsLowest score r n;  low : T.excess n < 0
  --> ⊢ n ∈ T.exceptions
  obtain ⟨x, sorted, rfl⟩ := exists_isSorted (S r).rank hn
  --> x : ℕ → ι;  sorted : IsSorted (S r).rank N x;  hn : ∑ a, state x N a = N
  --> lowest : T.IsLowest score r (state x N);  low : T.excess (state x N) < 0  ⊢ state x N ∈ T.exceptions
  refine survivors r x ⟨sorted, fun j hj k hk ↦ ?_⟩ low
  --> j : ℕ;  hj : j ∈ Icc (S r).first (S r).last;  k : ℕ;  hk : (S r).Decides N x j k
  --> ⊢ ((S r).bound j).eval x k < 0
  exact neg_of_mul_neg_right (((levels r j hj).bound_le sorted lowest hk).trans_lt low) (by simp)

end Sweeps

/-!
## Finding the survivors

A search places the particles of a level one at a time, and turns back as soon as no way of filling
the rest of the level can make its bound negative.
-/

section Survivors

variable {ι β : Type*} {S : Sweep ι} {N j k m : ℕ} {x : ℕ → ι}

namespace Sweep

/-- A stage on the way to a survivor: `k` particles are placed, and the level `j` has still to place
those up to `m`. -/
structure Promising (S : Sweep ι) (N : ℕ) (x : ℕ → ι) (j k m : ℕ) : Prop
    extends S.Survives N x where
  /-- The level exists. -/
  mem : j ∈ Icc S.first S.last
  /-- It ends with `m` particles. -/
  decides : S.Decides N x j m
  /-- No more than those are placed. -/
  le : k ≤ m
  /-- The particles in between belong to this level. -/
  level_eq : ∀ i ∈ Ico k m, S.level (x i) = j

/-- The rest of the level makes its bound negative. -/
theorem Promising.eval_neg (h : S.Promising N x j k m) : (S.bound j).eval x m < 0 :=
  h.neg j h.mem m h.decides

/-- Placing the next particle leads to another such stage. -/
theorem Promising.succ (h : S.Promising N x j k m) (hk : k < m) : S.Promising N x j (k + 1) m :=
  { h with le := hk, level_eq i hi := h.level_eq i (by grind) }

/-- In a sorted list, the decided particles come first. -/
theorem exists_decides (sorted : IsSorted S.rank N x) (j : ℕ) : ∃ k, S.Decides N x j k := by
  have h : ∃ k, N ≤ k ∨ j < S.level (x k) := ⟨N, .inl le_rfl⟩
  refine ⟨Nat.find h, Nat.find_le (.inl le_rfl), fun i hi ↦ ?_⟩
  --> i : ℕ;  hi : i < N  ⊢ S.level (x i) ≤ j ↔ i < Nat.find h
  have earlier (l) (hl : l ≤ i) := S.level_mono (sorted i hi l hl)
  --> earlier : ∀ l ≤ i, S.level (x l) ≤ S.level (x i)
  rw [Nat.lt_find_iff]
  --> ⊢ S.level (x i) ≤ j ↔ ∀ m ≤ i, ¬(N ≤ m ∨ j < S.level (x m))
  grind

/-- **The search misses no survivor.** Let `Visits j k` say that a search comes to the first `k`
particles of `x` at the level `j`. If it goes on from every promising stage, then it follows `x` to
the end of the last level. -/
theorem Survives.induction (hx : S.Survives N x) (Visits : ℕ → ℕ → Prop) (levels : S.first ≤ S.last)
    (later : ∀ a, S.first ≤ S.level a) (start : Visits S.first 0)
    (place : ∀ {j k m}, S.Promising N x j k m → k < m → Visits j k → Visits j (k + 1))
    (leave : ∀ {j k m}, S.Promising N x j k k → S.Promising N x (j + 1) k m →
      Visits j k → Visits (j + 1) k) :
    ∃ k, S.Promising N x S.last k k ∧ Visits S.last k := by
  have fill {j k m} (h : S.Promising N x j k m) (visits : Visits j k) :
      ∃ m, S.Promising N x j m m ∧ Visits j m := by
    induction h.le using Nat.decreasingInduction with
    --> h : S.Promising N x j m m;  visits : Visits j m
    | self => exact ⟨m, h, visits⟩
    --> hk : k < m
    --> ih : S.Promising N x j (k + 1) m → Visits j (k + 1) → ∃ m, S.Promising N x j m m ∧ Visits j m
    | of_succ k hk ih => exact ih (h.succ hk) (place h hk visits)
  suffices ∀ j ≥ S.first, j ≤ S.last → ∃ k, S.Promising N x j k k ∧ Visits j k from
    this _ levels le_rfl
  --> ⊢ ∀ j ≥ S.first, j ≤ S.last → ∃ k, S.Promising N x j k k ∧ Visits j k
  intro j hj within
  --> j : ℕ;  hj : j ≥ S.first;  within : j ≤ S.last
  induction j, hj using Nat.le_induction with
  | base =>
    --> within : S.first ≤ S.last  ⊢ ∃ k, S.Promising N x S.first k k ∧ Visits S.first k
    obtain ⟨m, hm⟩ := exists_decides hx.sorted S.first
    --> m : ℕ;  hm : S.Decides N x S.first m
    exact fill ⟨hx, by simpa, hm, m.zero_le, by grind [Decides]⟩ start
  | succ j hj ih =>
    --> hj : S.first ≤ j;  ih : j ≤ S.last → ∃ k, S.Promising N x j k k ∧ Visits j k;  within : j + 1 ≤ S.last
    --> ⊢ ∃ k, S.Promising N x (j + 1) k k ∧ Visits (j + 1) k
    obtain ⟨k, h, visits⟩ := ih (by omega)
    --> k : ℕ;  h : S.Promising N x j k k;  visits : Visits j k
    obtain ⟨m, hm⟩ := exists_decides hx.sorted (j + 1)
    --> m : ℕ;  hm : S.Decides N x (j + 1) m
    have hk := h.decides
    --> hk : S.Decides N x j k
    have next : S.Promising N x (j + 1) k m :=
      ⟨hx, mem_Icc.2 (by omega), hm, by grind [Decides, hk.2 m], by grind [Decides]⟩
    exact fill next (leave h next visits)

end Sweep

/-- **Particles and holes.** Suppose that the particles from `k` up to `m` repel each other, by at
least `U` if they share a position, and that each alone would cost at least `loss - gain` there.
Then together they pay all their losses and win each gain at most once, except that each may win
`again`, the most by which a gain exceeds `U`. -/
theorem Quadratic.eval_add_sum_le [DecidableEq β] (Q : Quadratic ι) {U again : ℝ} {pos : ℕ → β}
    {loss gain : β → ℝ} (hm : k ≤ m) (nonneg : 0 ≤ again)
    (alone : ∀ i ∈ Ico k m, loss (pos i) - gain (pos i) ≤ Q.cost x k (x i))
    (limited : ∀ i ∈ Ico k m, gain (pos i) ≤ U + again)
    (repel : ∀ i ∈ Ico k m, ∀ l ∈ Ico k i, 0 ≤ Q (.pair (x l) (x i)))
    (crowded : ∀ i ∈ Ico k m, ∀ l ∈ Ico k i, pos l = pos i → U ≤ Q (.pair (x l) (x i))) :
    Q.eval x k + ∑ i ∈ Ico k m, loss (pos i) ≤
      Q.eval x m + ∑ t ∈ (Ico k m).image pos, gain t + m * again := by
  induction m, hm using Nat.le_induction with
  --> alone : ∀ i ∈ Ico k k, loss (pos i) - gain (pos i) ≤ Q.cost x k (x i)
  --> limited : ∀ i ∈ Ico k k, gain (pos i) ≤ U + again
  --> repel : ∀ i ∈ Ico k k, ∀ l ∈ Ico k i, 0 ≤ Q (Term.pair (x l) (x i))
  --> crowded : ∀ i ∈ Ico k k, ∀ l ∈ Ico k i, pos l = pos i → U ≤ Q (Term.pair (x l) (x i))
  --> ⊢ Q.eval x k + ∑ i ∈ Ico k k, loss (pos i) ≤ Q.eval x k + ∑ t ∈ image pos (Ico k k), gain t + ↑k * again
  | base => simpa using mul_nonneg k.cast_nonneg nonneg
  | succ m hm ih =>
    --> ih : (∀ i ∈ Ico k m, loss (pos i) - gain (pos i) ≤ Q.cost x k (x i)) → (∀ i ∈ Ico k m, gain (pos i) ≤ U + again) → (∀ i ∈ Ico k m, ∀ l ∈ Ico k i, 0 ≤ Q (Term.pair (x l) (x i))) → (∀ i ∈ Ico k m, ∀ l ∈ Ico k i, pos l = pos i → U ≤ Q (Term.pair (x l) (x i))) → Q.eval x k + ∑ i ∈ Ico k m, loss (pos i) ≤ Q.eval x m + ∑ t ∈ image pos (Ico k m), gain t + ↑m * again
    --> alone : ∀ i ∈ Ico k (m + 1), loss (pos i) - gain (pos i) ≤ Q.cost x k (x i)
    --> limited : ∀ i ∈ Ico k (m + 1), gain (pos i) ≤ U + again
    --> repel : ∀ i ∈ Ico k (m + 1), ∀ l ∈ Ico k i, 0 ≤ Q (Term.pair (x l) (x i))
    --> crowded : ∀ i ∈ Ico k (m + 1), ∀ l ∈ Ico k i, pos l = pos i → U ≤ Q (Term.pair (x l) (x i))
    --> ⊢ Q.eval x k + ∑ i ∈ Ico k (m + 1), loss (pos i) ≤ Q.eval x (m + 1) + ∑ t ∈ image pos (Ico k (m + 1)), gain t + ↑(m + 1) * again
    have more : Ico k (m + 1) = insert m (Ico k m) := Nat.Ico_succ_right_eq_insert_Ico hm
    rw [more, forall_mem_insert] at alone limited repel crowded
    --> alone : loss (pos m) - gain (pos m) ≤ Q.cost x k (x m) ∧ ∀ x_1 ∈ Ico k m, loss (pos x_1) - gain (pos x_1) ≤ Q.cost x k (x x_1)
    --> limited : gain (pos m) ≤ U + again ∧ ∀ x ∈ Ico k m, gain (pos x) ≤ U + again
    --> repel : (∀ l ∈ Ico k m, 0 ≤ Q (Term.pair (x l) (x m))) ∧ ∀ x_1 ∈ Ico k m, ∀ l ∈ Ico k x_1, 0 ≤ Q (Term.pair (x l) (x x_1))
    --> crowded : (∀ l ∈ Ico k m, pos l = pos m → U ≤ Q (Term.pair (x l) (x m))) ∧ ∀ x_1 ∈ Ico k m, ∀ l ∈ Ico k x_1, pos l = pos x_1 → U ≤ Q (Term.pair (x l) (x x_1))
    specialize ih alone.2 limited.2 repel.2 crowded.2
    --> ih : Q.eval x k + ∑ i ∈ Ico k m, loss (pos i) ≤ Q.eval x m + ∑ t ∈ image pos (Ico k m), gain t + ↑m * again
    have later : Q.cost x m (x m) = Q.cost x k (x m) + ∑ l ∈ Ico k m, Q (.pair (x l) (x m)) := by
      rw [cost, cost, add_assoc, sum_range_add_sum_Ico _ hm]
    rw [sum_Ico_succ_top hm, eval_succ, more, image_insert, Nat.cast_succ]
    --> ⊢ Q.eval x k + (∑ k ∈ Ico k m, loss (pos k) + loss (pos m)) ≤ Q.eval x m + Q.cost x m (x m) + ∑ t ∈ insert (pos m) (image pos (Ico k m)), gain t + (↑m + 1) * again
    by_cases taken : pos m ∈ (Ico k m).image pos
    --> taken : pos m ∈ image pos (Ico k m)
    · obtain ⟨l, hl, same⟩ := mem_image.1 taken
      --> l : ℕ;  hl : l ∈ Ico k m;  same : pos l = pos m
      rw [insert_eq_of_mem taken]
      --> ⊢ … ≤ Q.eval x m + Q.cost x m (x m) + ∑ t ∈ image pos (Ico k m), gain t + (↑m + 1) * again
      linarith [alone.1, limited.1, crowded.1 l hl same, single_le_sum repel.1 hl]
    --> taken : pos m ∉ image pos (Ico k m)
    · rw [sum_insert taken]
      --> ⊢ … ≤ Q.eval x m + Q.cost x m (x m) + (gain (pos m) + ∑ x ∈ image pos (Ico k m), gain x) + (↑m + 1) * again
      linarith [alone.1, sum_nonneg repel.1]

end Survivors

/-!
# Part II. Machine arithmetic

The whole numbers of `numerics.py` are short and never negative, and it has no lists. This part says
how it makes do with them. It too is independent of our system.
-/

/-- Subtraction that stops at zero errs upwards. -/
theorem sub_le_cast_tsub (a b : ℕ) : (a : ℝ) - b ≤ (a - b : ℕ) :=
  sub_le_iff_le_add.2 (mod_cast le_tsub_add)

/-!
## Numbered sites

For a program the sites are the numbers below `M`, and a state is an array of such numbers, one for
each particle.
-/

section Positions

variable {M k : ℕ} {x y : ℕ → ℕ}

/-- The state of `k` particles on the sites numbered `x 0, …, x (k - 1)`. -/
def occupation (M k : ℕ) (x : ℕ → ℕ) (a : Fin M) : ℕ := ∑ i ∈ range k, if x i = a then 1 else 0

/-- Only the first `k` entries of the array matter. -/
theorem occupation_congr (h : ∀ i < k, x i = y i) : occupation M k x = occupation M k y :=
  funext fun _ ↦ sum_congr rfl fun i hi ↦ by rw [h i (mem_range.1 hi)]

/-- A list of sites has the same state as the array of their numbers. -/
theorem state_eq_occupation (x : ℕ → Fin M) : state x k = occupation M k (x ·) := by
  ext a
  --> a : Fin M  ⊢ state x k a = occupation M k (fun x_1 => ↑(x x_1)) a
  simp only [state, occupation, Finset.sum_apply, Pi.single_apply, Fin.ext_iff, eq_comm]

/-- One more entry is one more particle. -/
theorem occupation_succ (h : x k < M) :
    occupation M (k + 1) x = occupation M k x + Pi.single ⟨x k, h⟩ 1 := …  -- left out, as it's much like another proof

/-- A sum over the sites, weighted by their occupations, is a sum over the array. -/
theorem sum_mul_occupation {R : Type*} [Semiring R] (hx : ∀ i < k, x i < M) (f : ℕ → R) :
    ∑ a : Fin M, f a * occupation M k x a = ∑ i ∈ range k, f (x i) := …  -- left out, as it's much like another proof

/-- An array of `k` sites holds `k` particles. -/
theorem sum_occupation (hx : ∀ i < k, x i < M) : ∑ a, occupation M k x a = k := by
  simpa using sum_mul_occupation hx fun _ ↦ (1 : ℕ)

/-- The energy is the sum of the repulsion over all pairs of entries. -/
theorem pairEnergy_occupation {w : ℕ → ℕ → ℕ} (hx : ∀ i < k, x i < M) (hw : ∀ a b, w a b = w b a) :
    pairEnergy (fun a b : Fin M ↦ w a b) (occupation M k x) =
      ∑ i ∈ range k, ∑ l ∈ range i, w (x i) (x l) := …  -- left out, as it's much like another proof

end Positions

/-!
## Several numbers in one word

The search spends its time reading tables, so it keeps several terms in each word as digits, and
adds whole words. We never need to exclude carries. Read a digit together with the lower ones as its
fractional part, and it is a remainder of the word. Remainders are subadditive, so a sum of words
can only understate the sum of the terms, and an understated lower bound is still a lower bound.
-/

namespace Word

/-- Digit `i` of `w` in base `B`, with the lower digits as its fractional part. -/
def lane (B i w : ℕ) : ℝ := (w / B ^ i % B : ℕ) + (w % B ^ i : ℕ) / (B ^ i : ℕ)

variable {B : ℕ} (i : ℕ)

/-- Reading only the digit rounds down. -/
theorem digit_le_lane (w : ℕ) : (w / B ^ i % B : ℕ) ≤ lane B i w :=
  le_add_of_nonneg_right (by positivity)

variable [NeZero B]

/-- A lane is a remainder of the word. -/
theorem lane_eq (w : ℕ) : lane B i w = (w % B ^ (i + 1) : ℕ) / (B ^ i : ℕ) := by
  rw [lane, Nat.mod_pow_succ, Nat.cast_add, Nat.cast_mul, add_div,
    mul_div_cancel_left₀ _ (NeZero.ne _), add_comm]

/-- Adding two words can only lose a carry. -/
theorem lane_add_le (u v : ℕ) : lane B i (u + v) ≤ lane B i u + lane B i v := by
  simp only [lane_eq, ← add_div, ← Nat.cast_add, Nat.add_mod u]
  --> ⊢ ↑((u % B ^ (i + 1) + v % B ^ (i + 1)) % B ^ (i + 1)) / ↑(B ^ i) ≤ ↑(u % B ^ (i + 1) + v % B ^ (i + 1)) / ↑(B ^ i)
  gcongr
  --> ⊢ (u % B ^ (i + 1) + v % B ^ (i + 1)) % B ^ (i + 1) ≤ u % B ^ (i + 1) + v % B ^ (i + 1)
  exact Nat.mod_le _ _

/-- Adding any number of words can only lose carries. -/
theorem lane_add_sum_le (u : ℕ) (v : ℕ → ℕ) (s : Finset ℕ) :
    lane B i (u + ∑ l ∈ s, v l) ≤ lane B i u + ∑ l ∈ s, lane B i (v l) := by
  grw [lane_add_le, le_sum_of_subadditive (lane B i) (by simp [lane]) (lane_add_le i)]

end Word

/-!
## A stack of digits

The search can pass only numbers to itself, so its list of particles is made of digits too.
-/

namespace Stack

variable (R last : ℕ)

/-- Digits in base `R` are dealt in turn onto the words `0` to `last`, newest first. -/
def push (digit : ℕ) (s : ℕ → ℕ) : ℕ → ℕ
  | 0 => s last * R + digit
  | i + 1 => s i

/-- Removes the newest digit, which is `s 0 % R`. -/
def pop (s : ℕ → ℕ) (i : ℕ) : ℕ := if i = last then s 0 / R else s (i + 1)

/-- Adds up `f` over the digits, by a loop that is written out `n` times. -/
def sum (f : ℕ → ℕ) : (n : ℕ) → (ℕ → ℕ) → ℕ
  | 0, _ => 0
  | n + 1, s => if s 0 = 0 then 0 else f (s 0 % R) + sum f n (pop R last s)

/-- The stack holds the digits `y i`, for `first ≤ i < k`. -/
inductive Holds (y : ℕ → ℕ) (first : ℕ) : (k : ℕ) → (ℕ → ℕ) → Prop
  /-- An empty stack is all zeros. -/
  | empty : Holds y first first fun _ ↦ 0
  /-- Any other has a newest digit. -/
  | more {k s} : s 0 ≠ 0 → s 0 % R = y k → Holds y first k (pop R last s) → Holds y first (k + 1) s

variable {R last} {y s : ℕ → ℕ} {first k n : ℕ}

/-- Any digit but zero can be pushed. -/
protected theorem Holds.push (h : Holds R last y first k s) (pos : 0 < y k) (lt : y k < R) :
    Holds R last y first (k + 1) (push R last (y k) s) := by
  refine .more (Nat.add_pos_right _ pos).ne' (Nat.mul_add_mod_of_lt lt) ?_
  --> ⊢ Holds R last y first k (pop R last (push R last (y k) s))
  convert h
  --> ⊢ pop R last (push R last (y k) s) = s
  ext i
  --> i : ℕ  ⊢ pop R last (push R last (y k) s) i = s i
  simp +contextual [pop, push, mul_comm _ R, Nat.mul_add_div (pos.trans lt), Nat.div_eq_of_lt lt]

/-- The loop adds up all the digits, if it is long enough. -/
theorem Holds.sum_eq (h : Holds R last y first k s) (f : ℕ → ℕ) (hk : k ≤ n) :
    ∑ i ∈ range k, f (y i) = ∑ i ∈ range first, f (y i) + sum R last f n s := by
  induction h generalizing n with
  --> hk : first ≤ n  ⊢ ∑ i ∈ range first, f (y i) = ∑ i ∈ range first, f (y i) + sum R last f n fun x => 0
  | empty => cases n <;> rfl
  | more nonempty top _ ih =>
    --> nonempty : s✝ 0 ≠ 0;  top : s✝ 0 % R = y k✝;  a✝ : Holds R last y first k✝ (pop R last s✝)
    --> ih : ∀ {n : ℕ}, k✝ ≤ n → ∑ i ∈ range k✝, f (y i) = ∑ i ∈ range first, f (y i) + sum R last f n (pop R last s✝)
    --> hk : k✝ + 1 ≤ n  ⊢ ∑ i ∈ range (k✝ + 1), f (y i) = ∑ i ∈ range first, f (y i) + sum R last f n s✝
    obtain _ | n := n
    --> hk : k✝ + 1 ≤ 0  ⊢ ∑ i ∈ range (k✝ + 1), f (y i) = ∑ i ∈ range first, f (y i) + sum R last f 0 s✝
    · omega
    --> hk : k✝ + 1 ≤ n + 1
    --> ⊢ ∑ i ∈ range (k✝ + 1), f (y i) = ∑ i ∈ range first, f (y i) + sum R last f (n + 1) s✝
    rw [sum, if_neg nonempty, top, sum_range_succ_comm, ih (n := n) (by omega), add_left_comm]

-- Left out here: 21 repetitive declarations (ofLimbs, ofLimbs_congr, ofLimbs_const_mul, …, cell_repulsion_comm).
end Stack
namespace System
open Numerics

/-- The repulsion in units of `2⁻⁴⁰` is symmetric. -/
theorem W_comm (a b : Fin M) : W a b = W b a := by rw [W, cell_repulsion_comm]

-- Left out here: 7 repetitive declarations (cells_getD, table_getD, claim_iff, …, occupation_mem_exceptions).
section Exceptions
local notation "long" => ofLimbs 10000 correction_limbs

/-- How a program tests whether a state is low. -/
theorem excess_neg_iff (facts : Facts) {x : ℕ → ℕ} (hx : ∀ i < N, x i < M) :
    (trial facts).excess (occupation M N x) < 0 ↔
      trial_offset + ∑ i ∈ range N, ∑ l ∈ range i, cell_repulsion (x i) (x l) <
        ∑ i ∈ range N, trial_potential (x i) := by
  rw [Trial.excess, sub_neg, pairEnergy_occupation hx cell_repulsion_comm]
  --> ⊢ (trial facts).offset + ↑(∑ i ∈ range N, …) < ∑ a, (trial facts).potential a * ↑(occupation M N x a) ↔ trial_offset + ∑ i ∈ range N, ∑ l ∈ range i, cell_repulsion (x i) (x l) < …
  simp only [trial, sum_mul_occupation hx fun a ↦ (trial_potential a : ℝ)]
  --> ⊢ ↑trial_offset + … < ∑ i ∈ range N, ↑(trial_potential (x i)) ↔ …
  norm_cast

/-- The lower bound that the corrected potential gives, in hartree. -/
def dualEnergy : ℚ :=
  ((∑ a ∈ range M, cell_mass a * trial_potential a : ℕ) -
    long correction_total / long correction_scale) / 2 ^ 80 - trial_offset / 2 ^ 40

/-- `dualEnergy` is indeed the bound of the trial potential. -/
theorem bound_trial (facts : Facts) : (trial facts).bound ρ / 2 ^ 40 = dualEnergy := …  -- left out, as it's much like another proof

end Exceptions

/-!
## The levels

A level takes two kinds of term out of the excess: the leads that its route has over rival scores,
and whole charges. `numerics.py` adds them up with every rounding against it, and compares what is
left with the level's bound. That gives each level a `Sweep.Certificate`.
-/

section Levels

open Quadratic

seal third codes weights first_code words column

/-- The score that a route gives to a state. -/
def routeScore (r : Fin route_count) : (Fin M → ℕ) → ℝ := pairEnergy fun a b ↦ score r a b

/-- By how much the route `r` beats its rival `s`. -/
def lead (r s : ℕ) : Quadratic (Fin M) := ofEnergy 0 (fun a b ↦ rival_score s a b - score r a b) 0

/-- A route beats all its rivals on the states that it is in charge of. -/
theorem eval_lead_nonneg {facts : Facts} {r : Fin route_count} {x : ℕ → Fin M}
    (lowest : (trial facts).IsLowest routeScore r (state x N)) (s : ℕ) :
    0 ≤ (lead r s).eval x N := by
  have comm (r a b) : score r a b = score r b a := by rw [score, score, min_comm, max_comm]
  rw [lead, eval_ofEnergy (by simp [rival_score, comm]), pairEnergy_sub]
  --> ⊢ 0 ≤ 0 + (pairEnergy (fun a b => ↑(rival_score s ↑a ↑b)) (state x N) - pairEnergy (fun a b => ↑(score ↑r ↑a ↑b)) (state x N)) - ∑ a, 0 a * ↑(state x N a)
  simpa [routeScore, rival_score, Equiv.Perm.one_def] using
    lowest ⟨_, s.mod_lt r.pos⟩ 1 (trial facts).isSymmetry_one

/-- The code `2 * m` stands for the charge `m`, and `2 * m + 1` for `-m`. -/
def decode (code : ℕ) : ℤ := (1 - 2 * (code % 2 : ℕ)) * (code / 2 : ℕ)

/-- The terms of the charges in the group `g`, which are stored in threes. -/
def chargeGroup (g : ℕ) : Quadratic (Fin M) :=
  (weight_unit g : ℝ) • ∑ c ∈ range (triple_count g), ∑ i ∈ range 3,
    (third i (weights (first_triple g + c)) : ℝ) •
      ofCharge (fun a : Fin M ↦ decode (charge_code (first_code a g) c i))
        (charge_target (first_triple g + c) i)

/-- The terms of all the charges that the level `j` of the route `r` uses. -/
def charges (r j : ℕ) : Quadratic (Fin M) :=
  ∑ g ∈ range (group_count (stage r j) + extra_groups r j),
    chargeGroup (first_group (stage r j) + g)

/-- What the level `j` of the route `r` leaves of the excess. -/
def minorant (r j : ℕ) : Quadratic (Fin M) :=
  ofEnergy trial_offset W (trial_potential ·) - (precision : ℝ)⁻¹ • charges r j -
    ∑ i ∈ range (rival_count r j), (rival_weight r j i : ℝ) • lead r (rival r j i)

/-- `products` doesn't understate the weighted products of three pairs of charges. -/
theorem le_products (raised w u v : ℕ) :
    raised + ∑ i ∈ range 3, (third i w : ℝ) * (decode (third i u) * decode (third i v)) ≤
      products raised w u v := by
  have sign (u v : ℕ) :
      (decode u * decode v : ℝ) = (1 - 2 * ((u + v) % 2 : ℕ)) * ((u / 2 : ℕ) * (v / 2 : ℕ)) := by
    rw [decode, decode, Nat.add_mod u]
    --> ⊢ ↑((1 - 2 * ↑(u % 2)) * ↑(u / 2)) * ↑((1 - 2 * ↑(v % 2)) * ↑(v / 2)) = (1 - 2 * ↑((u % 2 + v % 2) % 2)) * (↑(u / 2) * ↑(v / 2))
    generalize u / 2 = a, v / 2 = b
    --> a b : ℕ
    --> ⊢ ↑((1 - 2 * ↑(u % 2)) * ↑a) * ↑((1 - 2 * ↑(v % 2)) * ↑b) = (1 - 2 * ↑((u % 2 + v % 2) % 2)) * (↑a * ↑b)
    obtain hu | hu := u.mod_two_eq_zero_or_one <;> obtain hv | hv := v.mod_two_eq_zero_or_one <;>
      norm_num [hu, hv]
  refine le_trans ?_ (sub_le_cast_tsub _ _)
  --> ⊢ … ≤ ↑(raised + (third 0 w * (third 0 u / 2) * (third 0 v / 2) + third 1 w * (third 1 u / 2) * (third 1 v / 2) + third 2 w * (third 2 u / 2) * (third 2 v / 2))) - ↑(2 * ((third 0 u + third 0 v) % 2 * (third 0 w * (third 0 u / 2) * (third 0 v / 2)) + (third 1 u + third 1 v) % 2 * (third 1 w * (third 1 u / 2) * (third 1 v / 2)) + (third 2 u + third 2 v) % 2 * (third 2 w * (third 2 u / 2) * (third 2 v / 2))))
  push_cast [sign, sum_range_succ, sum_range_zero]
  linarith

/-- `overlap` doesn't understate the pair terms of a run of groups. -/
theorem le_overlap (first count : ℕ) (a b : Fin M) :
    bias + (∑ g ∈ range count, chargeGroup (first + g) (.pair a b)) / 2 ≤
      overlap first count a b := by
  have each (g : ℕ) : bias + chargeGroup g (.pair a b) / 2 ≤
      (if first_code a g = 0 ∨ first_code b g = 0 then bias
        else group_overlap g (first_code a g) (first_code b g) : ℕ) := by
    split_ifs with h
    --> h : first_code (↑a) g = 0 ∨ first_code (↑b) g = 0
    --> ⊢ ↑bias + chargeGroup g (Term.pair a b) / 2 ≤ ↑bias
    · obtain h | h := h <;> simp [chargeGroup, ofCharge, charge_code, decode, h]
    --> h : ¬(first_code (↑a) g = 0 ∨ first_code (↑b) g = 0)
    --> ⊢ ↑bias + chargeGroup g (Term.pair a b) / 2 ≤ ↑(group_overlap g (first_code (↑a) g) (first_code (↑b) g))
    refine le_trans ?_ (sub_le_cast_tsub _ _)
    --> ⊢ … ≤ ↑(bias + weight_unit g * ∑ c ∈ range (triple_count g), products (bias / weight_unit g) (weights (first_triple g + c)) (codes (first_code (↑a) g + c)) (codes (first_code (↑b) g + c))) - ↑(weight_unit g * triple_count g * (bias / weight_unit g))
    push_cast
    --> ⊢ … ≤ ↑bias + ↑(weight_unit g) * ∑ x ∈ range (triple_count g), ↑(products (bias / weight_unit g) (weights (first_triple g + x)) (codes (first_code (↑a) g + x)) (codes (first_code (↑b) g + x))) - ↑(weight_unit g) * ↑(triple_count g) * ↑(bias / weight_unit g)
    grw [← le_products]
    --> ⊢ … ≤ ↑bias + ↑(weight_unit g) * ∑ x ∈ range (triple_count g), (↑(bias / weight_unit g) + ∑ i ∈ range 3, ↑(third i (weights (first_triple g + x))) * (↑(decode (third i (codes (first_code (↑a) g + x)))) * ↑(decode (third i (codes (first_code (↑b) g + x)))))) - …
    simp [chargeGroup, ofCharge, charge_code, not_or.1 h, sum_add_distrib, mul_assoc,
      mul_left_comm _ (2 : ℝ), ← mul_sum, mul_add, add_sub_assoc]
  refine le_trans ?_ (sub_le_cast_tsub _ _)
  --> ⊢ … ≤ ↑(bias + ∑ g ∈ range count, if first_code (↑a) (first + g) = 0 ∨ first_code (↑b) (first + g) = 0 then bias else group_overlap (first + g) (first_code (↑a) (first + g)) (first_code (↑b) (first + g))) - ↑(count * bias)
  grw [Nat.cast_add, Nat.cast_sum, ← each]
  --> ⊢ … ≤ ↑bias + ∑ x ∈ range count, (↑bias + chargeGroup (first + x) (Term.pair a b) / 2) - ↑(count * bias)
  simp [sum_add_distrib, sum_div, add_sub_assoc]

/-- `credit` and `debit` don't overstate what is left for a pair. -/
theorem credit_sub_debit_le (facts : Facts) (r j : ℕ) (a b : Fin M) :
    (credit r j a b : ℝ) - debit r j a b ≤ minorant r j (.pair a b) +
      ((stored_gauge r j a - gauge_bias) + (stored_gauge r j b - gauge_bias)) := by
  have swap (g) : chargeGroup g (.pair (min a b) (max a b)) = chargeGroup g (.pair a b) := by
    obtain h | h := le_total a b <;> simp [h, chargeGroup, ofCharge, mul_comm]
  have pos : 0 < precision := by cite facts
  have rounded (u v : ℕ) : (u + v : ℝ) / precision ≤ ((u + v) / precision : ℕ) + 1 :=
    (div_le_iff₀' (by positivity)).2 (mod_cast (Nat.lt_mul_div_succ _ pos).le)
  push_cast [credit, debit, stage_overlap, min_le_max]
  grw [← rounded, ← Fin.coe_min, ← Fin.coe_max, ← le_overlap, ← le_overlap]
  simp only [minorant, charges, lead, ofEnergy, Pi.sub_apply, Pi.smul_apply, Finset.sum_apply]
  push_cast [swap, smul_eq_mul, sum_range_add, mul_sub, sum_sub_distrib, add_assoc, bias]
  apply le_of_eq
  field

/-- `lone_value` doesn't understate the value of a group for one electron. -/
theorem le_lone_value (g : ℕ) (b : Fin M) :
    chargeGroup g (.single b) + chargeGroup g .const ≤ lone_value g (first_code b g) := by
  have each (t u : ℕ) : (decode u * (decode u - 2 * t - 1) + t * (t + 1) : ℝ) ≤ lone_term t u := by
    refine le_trans ?_ (sub_le_cast_tsub _ _)
    --> ⊢ … ≤ ↑((u / 2 + t) * (u / 2 + t + 1)) - ↑((1 - u % 2) * 2 * (u / 2) * (2 * t + 1))
    rw [decode]
    --> ⊢ ↑((1 - 2 * ↑(u % 2)) * ↑(u / 2)) * (↑((1 - 2 * ↑(u % 2)) * ↑(u / 2)) - 2 * ↑t - 1) + ↑t * (↑t + 1) ≤ …
    generalize u / 2 = m
    --> m : ℕ
    --> ⊢ ↑((1 - 2 * ↑(u % 2)) * ↑m) * (↑((1 - 2 * ↑(u % 2)) * ↑m) - 2 * ↑t - 1) + ↑t * (↑t + 1) ≤ ↑((m + t) * (m + t + 1)) - ↑((1 - u % 2) * 2 * m * (2 * t + 1))
    obtain h | h := u.mod_two_eq_zero_or_one <;> norm_num [h] <;> linarith
  push_cast [lone_value]
  --> ⊢ … ≤ ↑(weight_unit g) * ∑ x ∈ range (triple_count g), ∑ x_1 ∈ range 3, ↑(third x_1 (weights (first_triple g + x))) * ↑(lone_term (charge_target (first_triple g + x) x_1) (charge_code (first_code (↑b) g) x x_1))
  grw [← each]
  --> ⊢ … ≤ ↑(weight_unit g) * ∑ x ∈ range (triple_count g), ∑ x_1 ∈ range 3, … * (↑(decode …) * (↑(decode (charge_code (first_code (↑b) g) x x_1)) - 2 * ↑(charge_target (first_triple g + x) x_1) - 1) + ↑(charge_target (first_triple g + x) x_1) * (↑(charge_target (first_triple g + x) x_1) + 1))
  simp [chargeGroup, ofCharge, ← sum_add_distrib, ← mul_add]

/-- `single_debit` doesn't understate what the charges take from an electron. -/
theorem le_single_debit (r j : ℕ) (b : Fin M) :
    N * charges r j (.single b) + charges r j .const ≤ single_debit r j b := by
  have empty (g) : empty_value g = chargeGroup g .const := by
    simp [empty_value, lone_value, lone_term, charge_code, chargeGroup, ofCharge]
  have cached (g p) : (if p = 0 then empty_value g else lone_value g p) = lone_value g p :=
    ite_eq_right_iff.2 fun h ↦ h ▸ rfl
  simp only [single_debit, cached, Nat.cast_sum, empty, charges, Finset.sum_apply]
  grw [← le_lone_value, sum_add_distrib, add_sub_cancel_right]

/-- The bound of a level, as it stands in the words that the search reads. -/
def levelBound (r j : ℕ) : Quadratic (Fin M)
  | .const => level_constant r j
  | .single b => level_single r j b
  | .pair a b => level_pair r j a b

/-- The sweep along the route `r`. Each level has 8 slots for cells. -/
abbrev route (r : Fin route_count) : Sweep (Fin M) where
  rank a := slot r a
  level a := slot r a / 8
  level_mono := Nat.div_le_div_right
  first := first_level r
  last := last_level
  bound := levelBound r

/-- **Every level has a certificate.** -/
def certificate (facts : Facts) (r : Fin route_count) (j : ℕ)
    (hj : j ∈ Icc (first_level r) last_level) :
    (route r).Certificate N j (trial facts).excess {n | (trial facts).IsLowest routeScore r n} where
  minorant := minorant r j
  minorant_le x lowest := by
    --> ⊢ (minorant (↑r) j).eval x N ≤ (trial facts).excess (state x N)
    simp only [minorant, charges, chargeGroup, eval_sub, eval_smul, eval_sum, eval_ofEnergy W_comm]
    grw [← eval_ofCharge_nonneg, ← eval_lead_nonneg lowest]
    simp [Trial.excess, trial]
  gauge a := stored_gauge r j a - gauge_bias
  unit := value_unit r j
  pair_le a b (ordered : slot r a ≤ slot r b) := by
    --> ⊢ ↑↑(value_unit (↑r) j) * (route r).padded j (Term.pair a b) ≤ minorant (↑r) j (Term.pair a b) + (↑(stored_gauge (↑r) j ↑a) - ↑gauge_bias + (↑(stored_gauge (↑r) j ↑b) - ↑gauge_bias))
    rw [mem_Icc] at hj
    --> hj : first_level ↑r ≤ j ∧ j ≤ last_level
    grw [← credit_sub_debit_le facts, le_sub_iff_add_le]
    --> ⊢ ↑↑(value_unit (↑r) j) * (route r).padded j (Term.pair a b) + ↑(debit (↑r) j ↑a ↑b) ≤ ↑(credit (↑r) j ↑a ↑b)
    simp only [Sweep.padded, levelBound, mul_ite, mul_zero, NNReal.coe_natCast]
    --> ⊢ (if slot ↑r ↑b / 8 ≤ j then ↑(value_unit (↑r) j) * level_pair (↑r) j ↑a ↑b else 0) + ↑(debit (↑r) j ↑a ↑b) ≤ ↑(credit (↑r) j ↑a ↑b)
    cite facts
  single_le b := by
    --> ⊢ ↑↑(value_unit (↑r) j) * (route r).bound j Term.const + ↑N * (↑↑(value_unit (↑r) j) * (route r).padded j (Term.single b) + (↑N - 1) * (↑(stored_gauge (↑r) j ↑b) - ↑gauge_bias)) ≤ minorant (↑r) j Term.const + ↑N * minorant (↑r) j (Term.single b)
    rw [mem_Icc] at hj
    --> hj : first_level ↑r ≤ j ∧ j ≤ last_level
    have checked : N * (value_unit r j * (if slot r b / 8 ≤ j then level_single r j b else 0) +
      (N - 1) * (stored_gauge r j b - gauge_bias) + trial_potential b) +
      single_debit r j b / precision + value_unit r j * level_constant r j ≤ trial_offset := by
      cite facts
    simp only [Sweep.padded, levelBound, minorant, lead, ofEnergy, Pi.sub_apply, Pi.smul_apply,
      Finset.sum_apply, Pi.zero_apply, neg_zero, smul_eq_mul, mul_zero, sum_const_zero,
      NNReal.coe_natCast]
    --> ⊢ ↑(value_unit (↑r) j) * level_constant (↑r) j + ↑N * ((↑(value_unit (↑r) j) * if slot ↑r ↑b / 8 ≤ j then level_single (↑r) j ↑b else 0) + …) ≤ ↑trial_offset - (↑precision)⁻¹ * charges (↑r) j Term.const - 0 + ↑N * (-↑(trial_potential ↑b) - (↑precision)⁻¹ * charges (↑r) j (Term.single b) - 0)
    linear_combination checked + le_single_debit r j b / (precision : ℝ)

end Levels

/-!
## The search

We follow the function `sweep` of `numerics.py` along one survivor `x`. Its words are sums over the
electrons placed so far, so their digits understate the level's value and costs, and every promising
stage passes its tests. It returns zero, so it must have found `x` settled.
-/

section Search

seal words column job_start job_word

/-! ### What the words hold -/

/-- Passes the words of a stack as separate arguments. -/
abbrev spread (f : ℕ → ℕ → ℕ → ℕ) (s : ℕ → ℕ) : ℕ := f (s 0) (s 1) (s 2)

/-- Passes the words of a level's costs as separate arguments. -/
abbrev row {β : Type*} (f : ℕ → ℕ → β) (w : ℕ → ℕ) : β := f (w 0) (w 1)

variable (r : Fin route_count) (x : ℕ → Fin M) (j k : ℕ)

/-- The column `p`, added up over no electron and the first `k`. -/
def total (p : ℕ) : ℕ := word r 0 p + ∑ i ∈ range k, word r (slot r (x i)) p

/-- The word that holds the shifted value of the level `j`, and of its neighbour. -/
def valueWord : ℕ :=
  constant_word r (j / 2) + ∑ i ∈ range k, total r x i (column (j / 2) (slot r (x i)))

/-- The word `q` of the costs of the level `j`. It serves four slots. -/
def costWord (q : ℕ) : ℕ := total r x k (2 * j + q)

/-- The shifted cost of the slot `i` of the level `j`. -/
def costDigit (i : ℕ) : ℕ := costWord r x j k (i / 4) / 32768 ^ (i % 4) % 32768

/-- How far the search hopes to get below zero. -/
def spare (room : ℕ) : ℕ := row (hope (crowding r j) (no_cost k) room) (costWord r x j k)

/-- The search has at least as much room as the level's bound leaves. -/
def Ample (room : ℕ) : Prop := 128 * (no_room - room : ℝ) ≤ (levelBound r j).eval x k

/-- The first `k` electrons are those of a job, followed by those on the stack `s`. -/
structure Stored (job : ℕ) (s : ℕ → ℕ) : Prop where
  /-- The job is on this route. -/
  route : job_route job = r
  /-- It has the first electrons. -/
  first : ∀ i < job_size job, job_slot job i = slot r (x i)
  /-- The stack has the others. -/
  rest : Stack.Holds 256 2 (fun i ↦ slot r (x i)) (job_size job) k s
  /-- They aren't too many for the loop of `gather`. -/
  deep : k ≤ deepest

/-- A call of `sweep` at the level `j` with the first `k` electrons, which finds nothing wrong. -/
structure Call where
  /-- How much deeper it may recurse. -/
  fuel : ℕ
  /-- The job that it belongs to. -/
  job : ℕ
  /-- The words of its stack. -/
  s : ℕ → ℕ
  /-- The first slot that it tries. -/
  start : ℕ
  /-- How far it takes the bound to be below zero, plus `no_room`. -/
  room : ℕ
  /-- It has the right electrons. -/
  stored : Stored r x k job s
  /-- It has enough room. -/
  ample : Ample r x j k room
  /-- It hasn't passed the slot of any other electron. -/
  later : ∀ i < N, k ≤ i → start ≤ slot r (x i)
  /-- It returns zero. -/
  clear : spread (row (row
    (sweep fuel r job j k start room (spare r x j k room) (valueWord r x (j + 1) k))
    (costWord r x j k)) (costWord r x (j + 1) k)) s = 0

/-- The search comes to the first `k` electrons at the level `j`. -/
abbrev Visits : Prop := Nonempty (Call r x j k)

variable {r x j k} {i m job room : ℕ} {s : ℕ → ℕ}

/-- `job_sum` adds up a column over the first electrons of a job. -/
theorem Stored.job_sum_eq (h : Stored r x k job s) (hi : i ≤ job_size job) (p : ℕ) :
    job_sum job i p = total r x i p := by
  rw [job_sum, h.route]
  --> ⊢ words 0 (↑r * column_count + p) + ∑ l ∈ range i, words (job_slot job l) (↑r * column_count + p) = total r x i p
  exact congrArg _ (sum_congr rfl fun l hl ↦ by rw [h.first l (by grind), word])

/-- `gather` adds up a column over all the electrons. -/
theorem Stored.total_eq (h : Stored r x k job s) (p : ℕ) :
    total r x k p = spread (gather r job p) s := by
  have shelved : job_word job p = job_sum job (job_size job) p := by
    simp +contextual only [job_word, Nat.add_sub_cancel', ite_self, shelf0]
  rw [total, h.rest.sum_eq (word r · p) h.deep, ← add_assoc, ← total, ← h.job_sum_eq le_rfl,
    ← shelved]
  --> ⊢ job_word job p + Stack.sum 256 2 (fun x => word (↑r) x p) deepest s = spread (gather (↑r) job p) s
  rfl

/-- `value` works out the value of a level from scratch. -/
theorem Stored.valueWord_eq (h : Stored r x k job s) (j : ℕ) :
    valueWord r x j k = spread (value k r job (j / 2)) s := by
  induction h.rest with
  | empty =>
    --> h : Stored r x (job_size job) job fun x => 0
    --> ⊢ valueWord r x j (job_size job) = spread (value (job_size job) (↑r) job (j / 2)) fun x => 0
    rw [spread, value, if_pos (.inl rfl), job_value, h.route]
    --> ⊢ valueWord r x j (job_size job) = constant_word (↑r) (j / 2) + ∑ i ∈ range (job_size job), job_sum job i (column (j / 2) (job_slot job i))
    refine congrArg _ (sum_congr rfl fun i hi ↦ ?_)
    --> i : ℕ;  hi : i ∈ range (job_size job)
    --> ⊢ total r x i (column (j / 2) (slot ↑r ↑(x i))) = job_sum job i (column (j / 2) (job_slot job i))
    rw [h.first i (mem_range.1 hi), h.job_sum_eq (mem_range.1 hi).le]
  | more nonempty top rest ih =>
    --> nonempty : s✝ 0 ≠ 0;  top : s✝ 0 % 256 = slot ↑r ↑(x k✝)
    --> rest : Stack.Holds 256 2 (fun i => slot ↑r ↑(x i)) (job_size job) k✝ (Stack.pop 256 2 s✝)
    --> ih : Stored r x k✝ job (Stack.pop 256 2 s✝) → valueWord r x j k✝ = spread (value k✝ (↑r) job (j / 2)) (Stack.pop 256 2 s✝)
    --> h : Stored r x (k✝ + 1) job s✝
    --> ⊢ valueWord r x j (k✝ + 1) = spread (value (k✝ + 1) (↑r) job (j / 2)) s✝
    have older : Stored r x _ job _ := { h with rest, deep := Nat.le_of_succ_le h.deep }
    --> older : Stored r x k✝ job (Stack.pop 256 2 s✝)
    rw [spread, value, if_neg (by omega), top, valueWord, sum_range_succ, ← add_assoc]
    --> ⊢ constant_word (↑r) (j / 2) + ∑ x_1 ∈ range k✝, total r x x_1 (column (j / 2) (slot ↑r ↑(x x_1))) + total r x k✝ (column (j / 2) (slot ↑r ↑(x k✝))) = value (k✝ + 1 - 1) (↑r) job (j / 2) (s✝ 1) (s✝ 2) (s✝ 0 / 256) + gather (↑r) job (column (j / 2) (slot ↑r ↑(x k✝))) (s✝ 1) (s✝ 2) (s✝ 0 / 256)
    exact congrArg₂ _ (ih older) (older.total_eq _)

/-- `electron` reads back the slot of an electron. -/
theorem Stored.electron_eq (h : Stored r x k job s) (i : ℕ) (hi : i < k) :
    spread (electron k job i) s = slot r (x i) := by
  obtain ⟨-, first, rest, -⟩ := h
  --> first : ∀ i < job_size job, job_slot job i = slot ↑r ↑(x i)
  --> rest : Stack.Holds 256 2 (fun i => slot ↑r ↑(x i)) (job_size job) k s
  induction rest with
  --> hi : i < job_size job  ⊢ (spread (electron (job_size job) job i) fun x => 0) = slot ↑r ↑(x i)
  | empty => rw [spread, electron, if_pos (.inl rfl), first i hi]
  | more nonempty top _ ih =>
    --> nonempty : s✝ 0 ≠ 0;  top : s✝ 0 % 256 = slot ↑r ↑(x k✝)
    --> a✝ : Stack.Holds 256 2 (fun i => slot ↑r ↑(x i)) (job_size job) k✝ (Stack.pop 256 2 s✝)
    --> ih : i < k✝ → spread (electron k✝ job i) (Stack.pop 256 2 s✝) = slot ↑r ↑(x i);  hi : i < k✝ + 1
    --> ⊢ spread (electron (k✝ + 1) job i) s✝ = slot ↑r ↑(x i)
    rw [spread, electron, if_neg (by omega), top]
    --> ⊢ (if k✝ + 1 = i + 1 then slot ↑r ↑(x k✝) else electron (k✝ + 1 - 1) job i (s✝ 1) (s✝ 2) (s✝ 0 / 256)) = slot ↑r ↑(x i)
    split_ifs with newest
    --> newest : k✝ + 1 = i + 1  ⊢ slot ↑r ↑(x k✝) = slot ↑r ↑(x i)
    exacts [Nat.succ_injective newest ▸ rfl, ih (by omega)]

/-! ### Promising stages pass the tests -/

/-- The search enters a level with enough room. -/
theorem ample_first_room : Ample r x j k (first_room j k (valueWord r x j k)) := by
  have rounded (w) :
      (full_room k : ℝ) ≤ 128 * (first_room j k w + 1) + Word.lane 4294967296 (j % 2) w := by
    grw [← Word.digit_le_lane, first_room]
    --> ⊢ ↑(full_room k) ≤ 128 * (↑((full_room k - w / 4294967296 ^ (j % 2) % 4294967296) / 128) + 1) + ↑(w / 4294967296 ^ (j % 2) % 4294967296)
    exact mod_cast by omega
  specialize rounded (valueWord r x j k)
  --> rounded : ↑(full_room k) ≤ 128 * (↑(first_room j k (valueWord r x j k)) + 1) + Word.lane 4294967296 (j % 2) (valueWord r x j k)
  generalize first_room j k _ = room at rounded ⊢
  --> room : ℕ
  --> rounded : ↑(full_room k) ≤ 128 * (↑room + 1) + Word.lane 4294967296 (j % 2) (valueWord r x j k)
  --> ⊢ Ample r x j k room
  unfold valueWord total at rounded
  --> rounded : ↑(full_room k) ≤ 128 * (↑room + 1) + Word.lane 4294967296 (j % 2) (constant_word (↑r) (j / 2) + ∑ i ∈ range k, (word (↑r) 0 (column (j / 2) (slot ↑r ↑(x i))) + ∑ i_1 ∈ range i, word (↑r) (slot ↑r ↑(x i_1)) (column (j / 2) (slot ↑r ↑(x i)))))
  grw [Word.lane_add_sum_le, Word.lane_add_sum_le] at rounded
  --> rounded : ↑(full_room k) ≤ 128 * (↑room + 1) + (Word.lane 4294967296 (j % 2) (constant_word (↑r) (j / 2)) + ∑ l ∈ range k, (Word.lane 4294967296 (j % 2) (word (↑r) 0 (column (j / 2) (slot ↑r ↑(x l)))) + ∑ l_1 ∈ range l, Word.lane 4294967296 (j % 2) (word (↑r) (slot ↑r ↑(x l_1)) (column (j / 2) (slot ↑r ↑(x l))))))
  push_cast [Ample, Quadratic.eval, Quadratic.cost, levelBound, level_constant, level_single,
    level_pair, show lane = Word.lane from rfl, full_room, sum_add_distrib, sum_sub_distrib,
    sum_const, card_range, nsmul_eq_mul] at rounded ⊢
  --> rounded : 128 * (↑no_room + 1) + ↑constant_shift + (↑k * ↑single_shift + ∑ x ∈ range k, ↑x * ↑pair_shift) ≤ 128 * (↑room + 1) + (… + (∑ x_1 ∈ range k, Word.lane 4294967296 (j % 2) (word (↑r) 0 (column (j / 2) (slot ↑r ↑(x x_1)))) + ∑ x_1 ∈ range k, ∑ l ∈ range x_1, Word.lane 4294967296 (j % 2) (word (↑r) (slot ↑r ↑(x l)) (column (j / 2) (slot ↑r ↑(x x_1))))))
  --> ⊢ 128 * (↑no_room - ↑room) ≤ Word.lane 4294967296 (j % 2) (constant_word (↑r) (j / 2)) - ↑constant_shift + (∑ x_1 ∈ range k, Word.lane 4294967296 (j % 2) (word (↑r) 0 (column (j / 2) (slot ↑r ↑(x x_1)))) - ↑k * ↑single_shift + (∑ x_1 ∈ range k, ∑ x_2 ∈ range x_1, Word.lane 4294967296 (j % 2) (word (↑r) (slot ↑r ↑(x x_2)) (column (j / 2) (slot ↑r ↑(x x_1)))) - ∑ x ∈ range k, ↑x * ↑pair_shift))
  linarith

variable (r x j k room) in
/-- The search counts each gain once, and allows every electron what crowding may not cancel. -/
theorem exists_spare_eq :
    ∃ again, (∀ t < 8, no_cost k - costDigit r x j k t ≤ crowding r j + again) ∧
      spare r x j k room =
        room + ∑ t ∈ range 8, (no_cost k - costDigit r x j k t) + N * again - no_room := by
  have gains (free) :
      row (gain free) (costWord r x j k) = ∑ t ∈ range 8, (free - costDigit r x j k t) := by
    rw [← sum_congr rfl fun i _ ↦ tsub_min, sum_tsub_distrib _ fun i _ ↦ min_le_left _ _,
      sum_const]
    --> ⊢ row (gain free) (costWord r x j k) = #(range 8) • free - ∑ x_1 ∈ range 8, min free (costDigit r x j k x_1)
    rfl
  simp only [spare, row, hope] at gains ⊢
  --> gains : ∀ (free : ℕ), gain free (costWord r x j k 0) (costWord r x j k 1) = …
  --> ⊢ ∃ again, … ∧ (room + gain (no_cost k) (costWord r x j k 0) (costWord r x j k 1) + N * if gain (no_cost k) (costWord r x j k 0) (costWord r x j k 1) ≤ crowding (↑r) j then 0 else gain (no_cost k - crowding (↑r) j) (costWord r x j k 0) (costWord r x j k 1)) - no_room = …
  simp only [gains]
  --> ⊢ ∃ again, … ∧ (… + N * if ∑ t ∈ range 8, (no_cost k - costDigit r x j k t) ≤ crowding (↑r) j then 0 else ∑ t ∈ range 8, (no_cost k - crowding (↑r) j - costDigit r x j k t)) - no_room = room + ∑ t ∈ range 8, (no_cost k - costDigit r x j k t) + N * again - no_room
  refine ⟨_, fun t ht ↦ ?_, rfl⟩
  --> t : ℕ;  ht : t < 8  ⊢ no_cost k - costDigit r x j k t ≤ crowding (↑r) j + …
  have one (free) :=
    single_le_sum_of_canonicallyOrdered (f := (free - costDigit r x j k ·)) (mem_range.2 ht)
  --> one : ∀ (free : ℕ), free - costDigit r x j k t ≤ ∑ j_1 ∈ range 8, (free - costDigit r x j k j_1)
  have := And.intro (one (no_cost k)) (one (no_cost k - crowding r j))
  --> this : no_cost k - costDigit r x j k t ≤ ∑ j_1 ∈ range 8, (no_cost k - costDigit r x j k j_1) ∧ no_cost k - crowding (↑r) j - costDigit r x j k t ≤ ∑ j_1 ∈ range 8, (no_cost k - crowding (↑r) j - costDigit r x j k j_1)
  split_ifs <;> omega

seal hope first_room gather unlisted unsettled undecided

/-- An electron that a level has still to place is in one of its slots, after the earlier ones. -/
theorem slot_spec (h : (route r).Promising N x j k m) (hi : i ∈ Ico k m) :
    slot r (x i) / 8 = j ∧ j ≤ last_level ∧ ∀ l ≤ i, slot r (x l) ≤ slot r (x i) :=
  ⟨h.level_eq i hi, (mem_Icc.1 h.mem).2, h.sorted i ((mem_Ico.1 hi).2.trans_le h.decides.1)⟩

variable (facts : Facts)
include facts

/-- A slot holds only one cell. -/
theorem slot_cell_slot {a : Fin M} (h : slot r a / 8 ≤ last_level) :
    slot_cell r (slot r a) = a := by
  cite facts

/-- The digit of a slot understates the cost of filling it. -/
theorem costDigit_le (h : (route r).Promising N x j k m) (hi : i ∈ Ico k m) :
    128 * (costDigit r x j k (slot r (x i) % 8) - no_cost k : ℝ) ≤
      (levelBound r j).cost x k (x i) := by
  obtain ⟨rfl, within, sorted⟩ := slot_spec h hi
  --> h : (route r).Promising N x (slot ↑r ↑(x i) / 8) k m;  within : slot ↑r ↑(x i) / 8 ≤ last_level
  --> sorted : ∀ l ≤ i, slot ↑r ↑(x l) ≤ slot ↑r ↑(x i)
  --> ⊢ 128 * (↑(costDigit r x (slot ↑r ↑(x i) / 8) k (slot ↑r ↑(x i) % 8)) - ↑(no_cost k)) ≤ (levelBound (↑r) (slot ↑r ↑(x i) / 8)).cost x k (x i)
  have single : 128 * (cost_lane r 0 (slot r (x i)) - cost_single_shift) ≤
      level_single r (slot r (x i) / 8) (x i) := by cite facts
  have pair (a : Fin M) (before : slot r a ≤ slot r (x i)) :
      128 * (cost_lane r (slot r a) (slot r (x i)) - cost_pair_shift) ≤
        level_pair r (slot r (x i) / 8) a (x i) := by cite facts
  have pairs := sum_le_sum fun l (hl : l ∈ range k) ↦
    pair _ (sorted l ((mem_range.1 hl).le.trans (mem_Ico.1 hi).1))
  --> pairs : ∑ i_1 ∈ range k, 128 * (cost_lane (↑r) (slot ↑r ↑(x i_1)) (slot ↑r ↑(x i)) - ↑cost_pair_shift) ≤ ∑ i_1 ∈ range k, level_pair (↑r) (slot ↑r ↑(x i) / 8) ↑(x i_1) ↑(x i)
  have place (t : ℕ) : 2 * (t / 8) + t % 8 / 4 = t / 4 ∧ t % 8 % 4 = t % 4 := by omega
  grw [costDigit, Word.digit_le_lane, costWord, total, Word.lane_add_sum_le]
  --> ⊢ 128 * (Word.lane 32768 (slot ↑r ↑(x i) % 8 % 4) (word (↑r) 0 (2 * (slot ↑r ↑(x i) / 8) + slot ↑r ↑(x i) % 8 / 4)) + ∑ l ∈ range k, Word.lane 32768 (slot ↑r ↑(x i) % 8 % 4) (word (↑r) (slot ↑r ↑(x l)) (2 * (slot ↑r ↑(x i) / 8) + slot ↑r ↑(x i) % 8 / 4)) - ↑(no_cost k)) ≤ …
  simp only [place, cost_lane, show lane = Word.lane from rfl, ← mul_sum, sum_sub_distrib,
    sum_const, card_range, nsmul_eq_mul, Quadratic.cost, levelBound, no_cost, Nat.cast_add,
    Nat.cast_mul] at single pairs ⊢
  --> single : 128 * (Word.lane 32768 (slot ↑r ↑(x i) % 4) (word (↑r) 0 (slot ↑r ↑(x i) / 4)) - ↑cost_single_shift) ≤ …
  --> pairs : 128 * (∑ x_1 ∈ range k, Word.lane 32768 (slot ↑r ↑(x i) % 4) (word (↑r) (slot ↑r ↑(x x_1)) (slot ↑r ↑(x i) / 4)) - ↑k * ↑cost_pair_shift) ≤ …
  --> ⊢ 128 * (Word.lane 32768 (slot ↑r ↑(x i) % 4) (word (↑r) 0 (slot ↑r ↑(x i) / 4)) + ∑ x_1 ∈ range k, Word.lane 32768 (slot ↑r ↑(x i) % 4) (word (↑r) (slot ↑r ↑(x x_1)) (slot ↑r ↑(x i) / 4)) - (↑cost_single_shift + ↑k * ↑cost_pair_shift)) ≤ level_single (↑r) (slot ↑r ↑(x i) / 8) ↑(x i) + ∑ i_1 ∈ range k, level_pair (↑r) (slot ↑r ↑(x i) / 8) ↑(x i_1) ↑(x i)
  linarith

/-- The electrons of a level repel, and by at least `crowding` if they share a slot. -/
theorem le_level_pair (h : (route r).Promising N x j k m) (hi : i ∈ Ico k m) {l : ℕ}
    (hl : l ∈ Ico k i) :
    0 ≤ level_pair r j (x l) (x i) ∧ (slot r (x l) % 8 = slot r (x i) % 8 →
      128 * crowding r j ≤ level_pair r j (x l) (x i)) := by
  obtain ⟨rfl, within, sorted⟩ := slot_spec h hi
  --> h : (route r).Promising N x (slot ↑r ↑(x i) / 8) k m;  within : slot ↑r ↑(x i) / 8 ≤ last_level
  --> sorted : ∀ l ≤ i, slot ↑r ↑(x l) ≤ slot ↑r ↑(x i)
  --> ⊢ 0 ≤ level_pair (↑r) (slot ↑r ↑(x i) / 8) ↑(x l) ↑(x i) ∧ (… → 128 * ↑(crowding (↑r) (slot ↑r ↑(x i) / 8)) ≤ level_pair (↑r) (slot ↑r ↑(x i) / 8) ↑(x l) ↑(x i))
  obtain ⟨level, -⟩ := slot_spec h (Ico_subset_Ico_right (mem_Ico.1 hi).2.le hl)
  --> level : slot ↑r ↑(x l) / 8 = slot ↑r ↑(x i) / 8
  specialize sorted l (mem_Ico.1 hl).2.le
  --> sorted : slot ↑r ↑(x l) ≤ slot ↑r ↑(x i)
  refine ⟨by cite facts, fun same ↦ ?_⟩
  --> same : slot ↑r ↑(x l) % 8 = slot ↑r ↑(x i) % 8
  --> ⊢ 128 * ↑(crowding (↑r) (slot ↑r ↑(x i) / 8)) ≤ level_pair (↑r) (slot ↑r ↑(x i) / 8) ↑(x l) ↑(x i)
  rw [← slot_cell_slot facts (level.trans_le within), Nat.ext_div_mod level same,
    slot_cell_slot facts within]
  --> ⊢ 128 * ↑(crowding (↑r) (slot ↑r ↑(x i) / 8)) ≤ level_pair (↑r) (slot ↑r ↑(x i) / 8) ↑(x i) ↑(x i)
  cite facts

/-- There is enough to spare for leaving the first `n` slots empty, and for filling the others. -/
theorem lt_spare (h : (route r).Promising N x j k m) (ample : Ample r x j k room) (n : ℕ)
    (hn : n ≤ 8) (after : ∀ i ∈ Ico k m, n ≤ slot r (x i) % 8) :
    ∑ t ∈ range n, (no_cost k - costDigit r x j k t) +
      ∑ i ∈ Ico k m, (costDigit r x j k (slot r (x i) % 8) - no_cost k) <
        spare r x j k room := by
  have cost (i) := costDigit_le (i := i) facts h
  --> cost : ∀ i ∈ Ico k m, 128 * (↑(costDigit r x j k (slot ↑r ↑(x i) % 8)) - ↑(no_cost k)) ≤ (levelBound (↑r) j).cost x k (x i)
  obtain ⟨again, enough, spare_eq⟩ := exists_spare_eq r x j k room
  --> again : ℕ;  enough : ∀ t < 8, no_cost k - costDigit r x j k t ≤ crowding (↑r) j + again
  --> spare_eq : spare r x j k room = room + ∑ t ∈ range 8, (no_cost k - costDigit r x j k t) + N * again - no_room
  generalize costDigit r x j k = d, no_cost k = free at *
  --> d : ℕ → ℕ;  free : ℕ
  --> cost : ∀ i ∈ Ico k m, 128 * (↑(d (slot ↑r ↑(x i) % 8)) - ↑free) ≤ (levelBound (↑r) j).cost x k (x i)
  --> enough : ∀ t < 8, free - d t ≤ crowding (↑r) j + again
  --> spare_eq : spare r x j k room = room + ∑ t ∈ range 8, (free - d t) + N * again - no_room
  --> ⊢ ∑ t ∈ range n, (free - d t) + ∑ i ∈ Ico k m, (d (slot ↑r ↑(x i) % 8) - free) < spare r x j k room
  have split (a b : ℕ) : ((a - b : ℕ) - (b - a : ℕ) : ℝ) = a - b :=
    sub_eq_sub_iff_add_eq_add.2 (mod_cast by omega)
  have key := (levelBound r j).eval_add_sum_le (x := x) (pos := fun i ↦ slot r (x i) % 8)
    (U := 128 * crowding r j) (again := 128 * again) h.le (by positivity)
    (loss := fun t ↦ 128 * (d t - free : ℕ)) (gain := fun t ↦ 128 * (free - d t : ℕ))
    (alone := fun i hi ↦ by simpa only [← mul_sub, split] using cost i hi)
    (limited := fun i _ ↦ by grw [enough _ (by omega), Nat.cast_add, mul_add])
    (repel := fun i hi l hl ↦ (le_level_pair facts h hi hl).1)
    (crowded := fun i hi l hl ↦ (le_level_pair facts h hi hl).2)
  --> key : (levelBound (↑r) j).eval x k + ∑ i ∈ Ico k m, 128 * ↑(d (slot ↑r ↑(x i) % 8) - free) ≤ (levelBound (↑r) j).eval x m + ∑ t ∈ image (fun i => slot ↑r ↑(x i) % 8) (Ico k m), 128 * ↑(free - d t) + ↑m * (128 * ↑again)
  have open_slots := sum_le_sum_of_subset (f := (free - d ·)) <|
    image_subset_iff.2 fun i hi ↦ mem_Ico.2 ⟨after i hi, Nat.mod_lt _ (by decide)⟩
  --> open_slots : ∑ x ∈ image (fun i => slot ↑r ↑(x i) % 8) (Ico k m), (free - d x) ≤ ∑ x ∈ Ico n 8, (free - d x)
  grw [spare_eq, ← sum_range_add_sum_Ico _ hn, lt_tsub_iff_right, ← open_slots, ← h.decides.1,
    ← Nat.cast_lt (α := ℝ)]
  --> ⊢ ↑(… + no_room) < ↑(room + (∑ k ∈ range n, (free - d k) + ∑ x ∈ image (fun i => slot ↑r ↑(x i) % 8) (Ico k m), (free - d x)) + m * again)
  simp only [← mul_sum, Ample, Nat.cast_add, Nat.cast_mul, Nat.cast_sum] at key ample ⊢
  --> ample : 128 * (↑no_room - ↑room) ≤ (levelBound (↑r) j).eval x k
  --> key : (levelBound (↑r) j).eval x k + 128 * ∑ i ∈ Ico k m, ↑(d (slot ↑r ↑(x i) % 8) - free) ≤ (levelBound (↑r) j).eval x m + 128 * ∑ i ∈ …, ↑(free - d i) + ↑m * (128 * ↑again)
  --> ⊢ ∑ x ∈ range n, ↑(free - d x) + ∑ x_1 ∈ Ico k m, ↑(d (slot ↑r ↑(x x_1) % 8) - free) + ↑no_room < ↑room + (∑ x ∈ range n, ↑(free - d x) + ∑ x ∈ …, ↑(free - d x)) + ↑m * ↑again
  linarith [h.eval_neg]

/-- At a promising stage there is some hope. -/
theorem spare_ne_zero (h : (route r).Promising N x j k m) (ample : Ample r x j k room) :
    spare r x j k room ≠ 0 :=
  (lt_spare facts h ample 0 (by simp) (by simp)).ne_bot

/-! ### The steps of the search -/

/-- A stage that is left to a job is visited by that job. -/
theorem visits_of_listed {start : ℕ} (deep : k ≤ deepest)
    (same : ∀ i < k, spread (electron k job i) s = slot r (x i))
    (later : ∀ i < N, k ≤ i → start ≤ slot r (x i))
    (listed : spread (unlisted k r job start) s = 0) : Visits r x (start / 8) k := by
  simp only [spread, unlisted, ite_eq_iff, one_ne_zero, and_false, or_false, and_true,
    sum_eq_zero_iff, mem_range] at listed
  generalize find_job _ _ _ _ = other at listed
  --> other : ℕ
  --> listed : (other < job_count ∧ job_route other = ↑r ∧ job_size other = k ∧ job_start other = start) ∧ ∀ i < k, job_slot other i = electron k job i (s 0) (s 1) (s 2)
  obtain ⟨⟨exist, route, rfl, rfl⟩, slots⟩ := listed
  --> exist : other < job_count;  route : job_route other = ↑r;  deep : job_size other ≤ deepest
  --> same : ∀ i < job_size other, spread (electron (job_size other) job i) s = slot ↑r ↑(x i)
  --> slots : ∀ i < job_size other, job_slot other i = electron (job_size other) job i (s 0) (s 1) (s 2)
  --> later : ∀ i < N, job_size other ≤ i → job_start other ≤ slot ↑r ↑(x i)
  --> ⊢ Visits r x (job_start other / 8) (job_size other)
  have stored : Stored r x _ other _ :=
    { route, deep, first i hi := (slots i hi).trans (same i hi), rest := .empty }
  --> stored : Stored r x (job_size other) other fun x => 0
  have run : run_job (job_route other) other (job_start other / 8) (job_size other) = 0 := by
    cite facts
  refine ⟨{ fuel := longest_path, stored, later, ample := ample_first_room, clear := ?_, .. }⟩
  simp only [spare, row, costWord, stored.total_eq, stored.valueWord_eq]
  rwa [route] at run

/-- The search places the next electron of a level. -/
theorem visits_place (h : (route r).Promising N x j k m) (hk : k < m) :
    Visits r x j k → Visits r x j (k + 1) := by
  rintro ⟨fuel, job, s, start, room, stored, ample, later, clear⟩
  --> fuel job : ℕ;  s : ℕ → ℕ;  start room : ℕ;  stored : Stored r x k job s;  ample : Ample r x j k room
  --> later : ∀ i < N, k ≤ i → start ≤ slot ↑r ↑(x i)
  --> clear : spread (row (row (sweep fuel (↑r) job j k start room (spare r x j k room) (valueWord r x (j + 1) k)) (costWord r x j k)) (costWord r x (j + 1) k)) s = 0
  have mem : k ∈ Ico k m := by simpa
  have hN := hk.trans_le h.decides.1
  --> hN : k < N
  obtain ⟨level, within, -⟩ := slot_spec h mem
  --> level : slot ↑r ↑(x k) / 8 = j;  within : j ≤ last_level
  have pos : 0 < slot r (x k) := by cite facts
  have tried := lt_spare facts h ample (slot r (x k) % 8) (by omega) fun i hi ↦ by
    --> i : ℕ;  hi : i ∈ Ico k m  ⊢ slot ↑r ↑(x k) % 8 ≤ slot ↑r ↑(x i) % 8
    obtain ⟨same, -, sorted⟩ := slot_spec h hi
    --> same : slot ↑r ↑(x i) / 8 = j;  sorted : ∀ l ≤ i, slot ↑r ↑(x l) ≤ slot ↑r ↑(x i)
    specialize sorted k (mem_Ico.1 hi).1
    --> sorted : slot ↑r ↑(x k) ≤ slot ↑r ↑(x i)
    omega
  --> tried : ∑ t ∈ range (slot ↑r ↑(x k) % 8), (no_cost k - costDigit r x j k t) + ∑ i ∈ Ico k m, (costDigit r x j k (slot ↑r ↑(x i) % 8) - no_cost k) < spare r x j k room
  grw [← single_le_sum_of_canonicallyOrdered mem] at tried
  --> tried : … + (costDigit r x j k (slot ↑r ↑(x k) % 8) - no_cost k) < spare r x j k room
  have still : Ample r x j (k + 1) (room + no_cost k - costDigit r x j k (slot r (x k) % 8)) := by
    unfold Ample at ample ⊢
    --> ample : 128 * (↑no_room - ↑room) ≤ (levelBound (↑r) j).eval x k
    --> ⊢ 128 * (↑no_room - ↑…) ≤ (levelBound (↑r) j).eval x (k + 1)
    grw [← sub_le_cast_tsub, Quadratic.eval_succ, Nat.cast_add]
    --> ⊢ 128 * (↑no_room - (↑room + ↑(no_cost k) - ↑(costDigit r x j k (slot ↑r ↑(x k) % 8)))) ≤ (levelBound (↑r) j).eval x k + (levelBound (↑r) j).cost x k (x k)
    linarith [costDigit_le facts h mem]
  -- The search tries the slot of the electron `k`.
  rw [spread, row, row, sweep.eq_def] at clear
  extract_lets -underBinder free place leave fill at clear
  --> free : ℕ;  place : ℕ → ℕ → ℕ;  leave fill : ℕ → ℕ
  --> clear : (fill (spare r x j k room + free) + if no_room < room then leave (first_room (j + 1) k (valueWord r x (j + 1) k)) else 0) = 0
  have scan {left} (h : fill left = 0) : ∀ i < 8,
      costDigit r x j k i < left - ∑ t ∈ range (i + 1), (free - costDigit r x j k t) →
        place (8 * j + i) (costDigit r x j k i) = 0 := by
    simpa only [fill, costDigit, Nat.forall_lt_succ_right, Nat.not_lt_zero, false_imp_iff,
      implies_true, true_and, and_assoc, sum_range_succ, sum_range_zero, zero_add, Nat.sub_sub,
      Nat.add_eq_zero_iff, ite_eq_right_iff, Nat.reduceDiv, Nat.reduceMod, Nat.reducePow] using h
  have put := scan (Nat.eq_zero_of_add_eq_zero_right clear) (slot r (x k) % 8) (by omega)
    (by rw [sum_range_succ]; simp only [free]; /-> ⊢ costDigit r x j k (slot ↑r ↑(x k) % 8) < spare r x j k room + no_cost k - (∑ x_1 ∈ range (slot ↑r ↑(x k) % 8), (no_cost k - costDigit r x j k x_1) + (no_cost k - costDigit r x j k (slot ↑r ↑(x k) % 8))) -/ omega)
  --> put : place (8 * j + slot ↑r ↑(x k) % 8) (costDigit r x j k (slot ↑r ↑(x k) % 8)) = 0
  clear scan clear
  -- It updates its words, and finds that there is still hope.
  have more (j q) : costWord r x j k q + words (slot r (x k)) (r * column_count + (2 * j + q)) =
    costWord r x j (k + 1) q := by simp only [costWord, total, word, sum_range_succ, add_assoc]
  have dearer : no_cost k + cost_pair_shift = no_cost (k + 1) := by simp only [no_cost]; /-> ⊢ cost_single_shift + k * cost_pair_shift + cost_pair_shift = cost_single_shift + (k + 1) * cost_pair_shift -/ ring
  simp only [level ▸ Nat.div_add_mod (slot r (x k)) 8, place, free, more, dearer,
    slot_cell_slot facts (level.trans_le within)] at put
  replace put := ite_eq_left_iff.1 put <| not_or_intro (spare_ne_zero facts (h.succ hk) still) <|
    not_or_intro (later k hN le_rfl).not_gt <| not_or_intro (x k).2.ne hN.ne
  obtain ⟨fits, put⟩ := (ite_eq_iff.1 put).resolve_left fun h ↦ one_ne_zero h.2
  --> fits : ¬(fuel = 0 ∨ k = deepest)
  have digit : 8 * (last_level + 1) ≤ 256 := by cite facts
  have pushed : Stored r x (k + 1) job _ := { stored with
    rest := stored.rest.push pos (by omega)
    deep := stored.deep.lt_of_ne (not_or.1 fits).2 }
  --> pushed : Stored r x (k + 1) job (Stack.push 256 2 (slot ↑r ↑(x k)) s)
  have later (i) (hi : i < N) (hk : k < i) : slot r (x k) ≤ slot r (x i) := h.sorted i hi k hk.le
  -- So it goes on, or leaves that to another job.
  obtain ⟨⟨-, listed⟩, -⟩ | ⟨-, put⟩ := ite_eq_iff.1 put
  --> listed : unlisted (k + 1) (↑r) job (slot ↑r ↑(x k)) (s 2 * 256 + slot ↑r ↑(x k)) (s 0) (s 1) = 0
  · exact level ▸ visits_of_listed facts pushed.deep pushed.electron_eq later listed
  refine ⟨{ fuel := fuel - 1, stored := pushed, ample := still, later, clear := ?_, .. }⟩
  --> ⊢ spread (row (row (sweep (fuel - 1) (↑r) job j (k + 1) (slot ↑r ↑(x k)) (room + no_cost k - costDigit r x j k (slot ↑r ↑(x k) % 8)) (spare r x j (k + 1) (room + no_cost k - costDigit r x j k (slot ↑r ↑(x k) % 8))) (valueWord r x (j + 1) (k + 1))) (costWord r x j (k + 1))) (costWord r x (j + 1) (k + 1))) (Stack.push 256 2 (slot ↑r ↑(x k)) s) = 0
  rwa [valueWord, sum_range_succ, ← add_assoc, stored.total_eq]

/-- When a level is complete, the search goes on to the next. After the last, it tests the state. -/
theorem visits_leave (h : (route r).Promising N x j k k) (visits : Visits r x j k) :
    (∀ {m}, (route r).Promising N x (j + 1) k m → Visits r x (j + 1) k) ∧
      (j = last_level → ∃ job s, Stored r x k job s ∧
        (if k = N then spread (unsettled r job) s else undecided r) = 0) := by
  obtain ⟨fuel, job, s, start, room, stored, ample, later, clear⟩ := visits
  --> fuel job : ℕ;  s : ℕ → ℕ;  start room : ℕ;  stored : Stored r x k job s;  ample : Ample r x j k room
  --> later : ∀ i < N, k ≤ i → start ≤ slot ↑r ↑(x i)
  --> clear : spread (row (row (sweep fuel (↑r) job j k start room (spare r x j k room) (valueWord r x (j + 1) k)) (costWord r x j k)) (costWord r x (j + 1) k)) s = 0
  rw [spread, row, row, sweep.eq_def] at clear
  extract_lets -underBinder free place leave fill at clear
  --> free : ℕ;  place : ℕ → ℕ → ℕ;  leave fill : ℕ → ℕ
  --> clear : (fill (spare r x j k room + free) + if no_room < room then leave (first_room (j + 1) k (valueWord r x (j + 1) k)) else 0) = 0
  replace clear := ite_eq_right_iff.1 (Nat.eq_zero_of_add_eq_zero_left clear)
    ((Nat.cast_lt (α := ℝ)).1 (by linarith [ample.trans_lt h.eval_neg]))
  --> clear : leave (first_room (j + 1) k (valueWord r x (j + 1) k)) = 0
  simp only [leave] at clear
  refine ⟨fun next ↦ ?_, fun last ↦ ⟨job, s, stored, by rwa [if_pos last] at clear⟩⟩
  --> next : (route r).Promising N x (j + 1) k m✝  ⊢ Visits r x (j + 1) k
  refine ⟨{ fuel := fuel - 1, stored, later, ample := ample_first_room, clear := ?_, .. }⟩
  --> ⊢ spread (row (row (sweep (fuel - 1) (↑r) job (j + 1) k start (first_room (j + 1) k (valueWord r x (j + 1) k)) (spare r x (j + 1) k (first_room (j + 1) k (valueWord r x (j + 1) k))) (valueWord r x (j + 1 + 1) k)) (costWord r x (j + 1) k)) (costWord r x (j + 1 + 1) k)) s = 0
  have hj : j < last_level := (mem_Icc.1 next.mem).2
  rw [if_neg hj.ne, if_neg (by exact spare_ne_zero facts next ample_first_room)] at clear
  have ahead : valueWord r x (j + 1 + 1) k =
      if j % 2 = 0 then spread (value k r job ((j + 2) / 2)) s else valueWord r x (j + 1) k := by
    split_ifs
    --> h✝ : j % 2 = 0  ⊢ valueWord r x (j + 1 + 1) k = spread (value k (↑r) job ((j + 2) / 2)) s
    · exact stored.valueWord_eq _
    --> h✝ : ¬j % 2 = 0  ⊢ valueWord r x (j + 1 + 1) k = valueWord r x (j + 1) k
    · simp only [valueWord, show (j + 1 + 1) / 2 = (j + 1) / 2 by omega]
  rw [ahead, show costWord r x (j + 1 + 1) k = _ from funext fun _ ↦ stored.total_eq _]
  --> ⊢ spread (row (row (sweep (fuel - 1) (↑r) job (j + 1) k start … … (if j % 2 = 0 then spread (value k (↑r) job ((j + 2) / 2)) s else valueWord r x (j + 1) k)) (costWord r x (j + 1) k)) fun x => spread (gather (↑r) job (2 * (j + 1 + 1) + x)) s) s = 0
  exact ((ite_eq_iff.1 clear).resolve_left fun h ↦ one_ne_zero h.2).2

/-- The test of a complete state is exact. -/
theorem settles_of_unsettled_eq_zero (stored : Stored r x N job s)
    (decided : ∀ i < N, slot r (x i) / 8 ≤ last_level) (clear : spread (unsettled r job) s = 0) :
    (trial facts).Settles (state x N) := by
  rw [spread, unsettled.eq_def] at clear
  --> clear : (have x := fun i => slot_cell (↑r) (electron N job i (s 0) (s 1) (s 2)); have deficit := ∑ i ∈ range N, trial_potential (x i) - (trial_offset + ∑ i ∈ range N, ∑ k ∈ range i, cell_repulsion (x i) (x k)); if deficit = 0 then 0 else ∏ e ∈ range exception_count, if exception_deficit e = deficit ∧ (∑ i ∈ range N, if x i = exception_cell e i then 0 else 1) = 0 then 0 else 1) = 0
  extract_lets y deficit at clear
  --> y : ℕ → ℕ;  deficit : ℕ
  --> clear : (if deficit = 0 then 0 else ∏ e ∈ range exception_count, if exception_deficit e = deficit ∧ (∑ i ∈ range N, if y i = exception_cell e i then 0 else 1) = 0 then 0 else 1) = 0
  have same (i) (hi : i < N) : y i = x i :=
    (congrArg _ (stored.electron_eq i hi)).trans (slot_cell_slot facts (decided i hi))
  rw [state_eq_occupation, ← occupation_congr same]
  --> ⊢ (trial facts).Settles (occupation M N y)
  intro low
  --> low : (trial facts).excess (occupation M N y) < 0  ⊢ occupation M N y ∈ (trial facts).exceptions
  have short : deficit ≠ 0 :=
    Nat.sub_ne_zero_of_lt ((excess_neg_iff facts fun i hi ↦ (same i hi).trans_lt (x i).2).1 low)
  obtain ⟨e, he, h⟩ := prod_eq_zero_iff.1 ((if_neg short).symm.trans clear)
  --> e : ℕ;  he : e ∈ range exception_count
  --> h : (if exception_deficit e = deficit ∧ (∑ i ∈ range N, if y i = exception_cell e i then 0 else 1) = 0 then 0 else 1) = 0
  simp only [ite_eq_left_iff, one_ne_zero, imp_false, not_not, sum_eq_zero_iff, mem_range] at h he
  --> h : exception_deficit e = deficit ∧ ∀ i < N, y i = exception_cell e i;  he : e < exception_count
  exact occupation_mem_exceptions facts he h.2

/-- **Every survivor is settled.** -/
theorem settles_of_survives (hx : (route r).Survives N x) : (trial facts).Settles (state x N) := by
  have later (a : Fin M) : first_level r ≤ slot r a / 8 := by cite facts
  have start : Visits r x (8 * first_level r / 8) 0 :=
    visits_of_listed (job := 0) (s := fun _ ↦ 0) facts (Nat.zero_le _) nofun
      (fun i _ _ ↦ by have := later (x i); omega) (by cite facts)
  obtain ⟨k, h, last⟩ := hx.induction (Visits r x) (by cite facts) later (by simpa using start)
    (place := visits_place facts) (leave := fun h next v ↦ (visits_leave facts h v).1 next)
  --> k : ℕ;  h : (route r).Promising N x (route r).last k k;  last : Visits r x (route r).last k
  obtain ⟨job, s, stored, clear⟩ := (visits_leave facts h last).2 rfl
  --> job : ℕ;  s : ℕ → ℕ;  stored : Stored r x k job s
  --> clear : (if k = N then spread (unsettled (↑r) job) s else undecided ↑r) = 0
  obtain rfl | hk := h.decides.1.eq_or_lt
  --> h : (route r).Promising N x (route r).last N N;  last : Visits r x (route r).last N
  --> stored : Stored r x N job s
  --> clear : (if N = N then spread (unsettled (↑r) job) s else undecided ↑r) = 0
  · rw [if_pos rfl] at clear
    --> clear : spread (unsettled (↑r) job) s = 0
    exact settles_of_unsettled_eq_zero facts stored (fun i hi ↦ (h.decides.2 i hi).2 hi) clear
  -- Otherwise the search would have complained that the next electron's cell is undecided.
  --> hk : k < N
  rw [if_neg hk.ne, undecided, sum_eq_zero_iff] at clear
  --> clear : ∀ i ∈ range M, slot (↑r) i / 8 - last_level = 0
  have decided := Nat.le_of_sub_eq_zero (clear _ (mem_range.2 (x k).2))
  --> decided : slot ↑r ↑(x k) / 8 ≤ last_level
  exact absurd ((h.decides.2 k hk).1 decided) k.lt_irrefl

end Search

/-!
## The lower bound
-/

/-- **The sweep theorem, applied.** The energies are in units of `2⁻⁴⁰` hartree. -/
theorem isLowerBound (facts : Facts) : IsLowerBound (pairEnergy W) N ρ ((trial facts).bound ρ) :=
  have : NeZero N := .of_pos (by cite facts)
  have : NeZero route_count := .of_pos (by cite facts)
  isLowerBound_of_sweeps (trial facts) route routeScore (levels := certificate facts)
    (survivors := fun _ _ ↦ settles_of_survives facts) ρ

-- Left out here: 12 repetitive declarations (probability, planEnergy, plan_scale_ne_zero, …, claim_iff_le_exactEnergy).
end System
end SCE

open SCE SCE.System in
/-- `main` has to be stated in decimals, so here is that fraction to 1,000 places. -/
theorem main : Facts → Claim (53.5812339964060546722708548877208727206368463415246391037069957982945356674461362164941941034654095124370895910320256371042649741083017156984499767701873251718040917226712147503737306711545731353021874690139461538494414696762002225589187206118723470768971850820870480463545882837017372966933269007009740553663635149625100958826068599881670501701413666896949551402011891749692836535979768169538449849735955955742241486132072554056143547133274777970918888230146527500452519798795944091932152671591452558341274379039466420626848070818011188121617373252226804777473213847020509498360466808214978709589474149448038561059245544223395598160505560565469198912841857418968580767613977203503117281037291267973399371222786584596025202942881736787642431421863524720371034423656998960296486022549605045779163629464238107190748326684623820741198541029517195478324161534413443940050473070274342681283603212629753854567380975230250925524806429569424872974250352167613107846653912548727190844449988995399129998424695470) ∧ ¬Claim (53.5812339964060546722708548877208727206368463415246391037069957982945356674461362164941941034654095124370895910320256371042649741083017156984499767701873251718040917226712147503737306711545731353021874690139461538494414696762002225589187206118723470768971850820870480463545882837017372966933269007009740553663635149625100958826068599881670501701413666896949551402011891749692836535979768169538449849735955955742241486132072554056143547133274777970918888230146527500452519798795944091932152671591452558341274379039466420626848070818011188121617373252226804777473213847020509498360466808214978709589474149448038561059245544223395598160505560565469198912841857418968580767613977203503117281037291267973399371222786584596025202942881736787642431421863524720371034423656998960296486022549605045779163629464238107190748326684623820741198541029517195478324161534413443940050473070274342681283603212629753854567380975230250925524806429569424872974250352167613107846653912548727190844449988995399129998424695471) :=
  fun facts ↦ ⟨(claim_iff_le_exactEnergy facts).2 (decimal_le_iff.2 (by decide +kernel)),
    mt (claim_iff_le_exactEnergy facts).1 (not_le.2 (lt_decimal_iff.2 (by decide +kernel)))⟩
```
